# A droplet of three electrons and two holes: bounds proved in Lean

## Problem

I want rigorous lower and upper bounds on the lowest energy of three electrons and two holes. The carriers move in three dimensions, in a semiconductor with isotropic parabolic bands, and interact only by Coulomb forces. The unit is the electron's effective hartree, and the ratio of a hole's mass to an electron's is 5. Counting spins, valleys and bands, an electron has 4 internal states and a hole has 2. The Lean file below treats them all as spin projections, and shares the carriers evenly among them, which loses no energy level. The lowest energy is the infimum of the spectrum, whether or not the particles stay together.

## Result

The exact value is between -0.991825 and -0.953711. The bounds differ by 3.8% of the size of the lower one.

## The claim in Lean 4

```lean
import Mathlib

open MeasureTheory

abbrev Space := EuclideanSpace ℝ (Fin 3)

/-- `N` quantum particles: their masses, their potential energy, and a condition on their wave function. -/
structure Particles (N : ℕ) where
  mass : Fin N → ℝ
  potential : (Fin N → Space) → ℝ
  Allowed : ((Fin N → Space) → ℝ) → Prop

def Particles.IsState {N : ℕ} (S : Particles N) (ψ : (Fin N → Space) → ℝ) : Prop :=
  ContDiff ℝ (⊤ : ℕ∞) ψ ∧ HasCompactSupport ψ ∧ S.Allowed ψ ∧ ∫ x, ψ x ^ 2 = 1

noncomputable def kinetic {N : ℕ} (mass : Fin N → ℝ) (ψ : (Fin N → Space) → ℝ)
    (x : Fin N → Space) : ℝ :=
  ∑ i, ∑ k, fderiv ℝ ψ x (Pi.single i (EuclideanSpace.single k 1)) ^ 2 / (2 * mass i)

noncomputable def Particles.energy {N : ℕ} (S : Particles N) (ψ : (Fin N → Space) → ℝ) : ℝ :=
  ∫ x, (kinetic S.mass ψ x + S.potential x * ψ x ^ 2)

noncomputable def Particles.groundEnergy {N : ℕ} (S : Particles N) : ℝ :=
  sInf (S.energy '' {ψ | S.IsState ψ})

/-- The Pauli principle for electrons, of which the first `up` have spin up and the rest spin down. -/
def Pauli {N : ℕ} (up : ℕ) (ψ : (Fin N → Space) → ℝ) : Prop :=
  ∀ i j : Fin N, i ≠ j → (i.val < up ↔ j.val < up) → ∀ x, ψ (x ∘ Equiv.swap i j) = -ψ x

/-- The Coulomb energy of electrons at `x`, among nuclei given as (charge, position). -/
noncomputable def coulomb {N : ℕ} (nuclei : List (ℝ × Space)) (x : Fin N → Space) : ℝ :=
  ∑ i, ((∑ j ∈ Finset.Iio i, 1 / ‖x i - x j‖) - (nuclei.map fun n => n.1 / ‖x i - n.2‖).sum)

/-- The Coulomb repulsion of the nuclei, with each pair counted once. -/
noncomputable def nuclearRepulsion : List (ℝ × Space) → ℝ
  | [] => 0
  | n :: rest => (rest.map fun m => n.1 * m.1 / ‖n.2 - m.2‖).sum + nuclearRepulsion rest

/-- `N` electrons, `up` of them with spin up, among fixed nuclei. -/
noncomputable def molecule (N up : ℕ) (nuclei : List (ℝ × Space)) : Particles N where
  mass _ := 1
  potential x := coulomb nuclei x + nuclearRepulsion nuclei
  Allowed := Pauli up

/-- The same particles, with a further condition on their wave function. -/
def Particles.restrict {N : ℕ} (S : Particles N) (P : ((Fin N → Space) → ℝ) → Prop) : Particles N :=
  { S with Allowed := fun ψ => S.Allowed ψ ∧ P ψ }

/-- The same particles, with `V` added to their potential energy. -/
def Particles.perturb {N : ℕ} (S : Particles N) (V : (Fin N → Space) → ℝ) : Particles N :=
  { S with potential := fun x => S.potential x + V x }

/-- The energy levels, by the min-max principle. They are counted from 0, with multiplicity. -/
noncomputable def Particles.level {N : ℕ} (S : Particles N) (k : ℕ) : ℝ :=
  sInf {E | ∃ ψ : Fin (k + 1) → (Fin N → Space) → ℝ, ∀ c : Fin (k + 1) → ℝ, ∑ a, c a ^ 2 = 1 →
    S.IsState (∑ a, c a • ψ a) ∧ S.energy (∑ a, c a • ψ a) ≤ E}

noncomputable def mean {N : ℕ} (f ψ : (Fin N → Space) → ℝ) : ℝ :=
  ∫ x, f x * ψ x ^ 2

/-- The value of `A` in the ground state, or its least value if there are several: the lower limit of
`A ψ` as the energy of `ψ` tends to the lowest. -/
noncomputable def Particles.groundValue {N : ℕ} (S : Particles N) (A : ((Fin N → Space) → ℝ) → ℝ) : ℝ :=
  sSup {a | ∃ ε > 0, ∀ ψ, S.IsState ψ → S.energy ψ ≤ S.groundEnergy + ε → a ≤ A ψ}

/-- Moving point charges, among any fixed nuclei. Particles with the same label are identical and have
the same spin projection. They are bosons if that label is in `bosons`, and otherwise fermions. -/
noncomputable def moving (N : ℕ) (mass charge : Fin N → ℝ) (label : Fin N → ℕ) (bosons : List ℕ)
    (fixed : List (ℝ × Space)) : Particles N where
  mass := mass
  potential x := (∑ i, ((∑ j ∈ Finset.Iio i, charge i * charge j / ‖x i - x j‖) +
    (fixed.map fun n => charge i * n.1 / ‖x i - n.2‖).sum)) + nuclearRepulsion fixed
  Allowed ψ := ∀ i j, i ≠ j → label i = label j →
    ∀ x, ψ (x ∘ Equiv.swap i j) = if label i ∈ bosons then ψ x else -ψ x

noncomputable def particles : Particles 5 :=
  moving 5
    (mass := ![1, 1, 1, 5, 5])
    (charge := ![-1, -1, -1, 1, 1])
    (label := ![0, 1, 2, 3, 4])
    (bosons := []) (fixed := [])

noncomputable def quantity : ℝ :=
  particles.groundEnergy

def Claim (bound : ℝ) : Prop :=
  bound ≤ quantity
```

## Numerical facts

These assertions were checked in ball arithmetic. The proof assumes them, as the proposition `Facts` about exact real numbers, with their definitions in the namespace `Numerics`. A body of `...` stands for an array in the certificate.

```python
# Lower bound: a sum-of-squares certificate. A monomial is coded by a product of primes.
def nb() -> Nat: ...
def nA() -> Nat: ...
def nB() -> Nat: ...
def nC() -> Nat: ...
def ng() -> Nat: ...
def bu(i: Nat) -> Nat: ...
def brep(i: Nat) -> Nat: ...
def bgr(i: Nat) -> Nat: ...
def Au(i: Nat) -> Nat: ...
def Av(i: Nat) -> Nat: ...
def Am(i: Nat) -> Nat: ...
def Be(i: Nat) -> Nat: ...
def Bm(i: Nat) -> Nat: ...
def Bg(i: Nat) -> Nat: ...
def Ce(i: Nat) -> Nat: ...
def Cm(i: Nat) -> Nat: ...
def Cg(i: Nat) -> Nat: ...
def be(i: Nat, j: Nat) -> Nat: ...
def bperm(i: Nat, j: Nat) -> Nat: ...
def eperm(i: Nat, j: Nat) -> Nat: ...
def bsign(i: Nat, j: Nat) -> Real: ...
def esign(i: Nat, j: Nat) -> Real: ...
def rows(i: Nat, j: Nat) -> Real: ...
def Fc(i: Nat, j: Nat) -> Real: ...
def Ac(i: Nat, j: Nat) -> Real: ...
def Bc(i: Nat, j: Nat) -> Real: ...
def Cc(i: Nat, j: Nat) -> Real: ...
def kap(i: Nat) -> Real: ...
def gc(i: Nat) -> Real: ...
def ga(i: Nat, j: Nat, k: Nat) -> Real: ...
@table(20)
def pr(e: Nat) -> Nat:
    return 29 if e == 0 else 23 if e == 1 else 19 if e == 2 else 17 if e == 3 else 13 if e == 4 else 11 if e == 5 else 7 if e == 6 else 5 if e == 7 else 3 if e == 8 else 2 if e == 9 else 31 if e == 10 else 37 if e == 11 else 41 if e == 12 else 43 if e == 13 else 47 if e == 14 else 53 if e == 15 else 59 if e == 16 else 61 if e == 17 else 67 if e == 18 else 71
def pa(e: Nat) -> Nat:
    return 1 if e < 1 else 2 if e < 3 else 3 if e < 6 else 4
def pb(e: Nat) -> Nat:
    return e if e < 1 else e - 1 if e < 3 else e - 3 if e < 6 else e - 6
def sg(p: Nat, e: Nat) -> Real:
    return real(1 if pa(e) == p else 0) - real(1 if pb(e) == p else 0)
def rr(p: Nat, q: Nat) -> Nat:
    return 0 if p == q else pr(10 + max(p, q) * (max(p, q) - 1) // 2 + min(p, q)) ** 2
def dk(u: Nat, v: Nat) -> Nat:
    return max(u, v) * 20 + min(u, v)
def wc(u: Nat) -> Real:
    return 1 if u < 10 else kap(u % 10) / 2
def wg(u: Nat) -> Nat:
    return pr(u) if u < 10 else 1
def wm(u: Nat, k: Nat) -> Nat:
    return 1 if k == 0 else 0 if u < 10 else pr(u % 10)
def ept(u: Nat, k: Nat) -> Nat:
    return pa(u % 10) if k == 0 else pb(u % 10)
@table(nb())
def bm(i: Nat) -> Nat:
    return prod(pr(f) ** be(i, f) for f in range(10))
def bd(i: Nat, e: Nat) -> Nat:
    return prod(pr(f) ** (be(i, f) - (1 if f == e else 0)) for f in range(10))
def half(i: Nat, j: Nat) -> Real:
    return bsign(bgr(i), i) * bsign(bgr(i), j) * rows(brep(i), bperm(bgr(i), j))
unit = 1 / 2 ** 38
def Gm(i: Nat, j: Nat) -> Real:
    return unit * (half(j, i) if brep(i) < brep(j) else half(i, j))
def Mx(i: Nat, j: Nat) -> Real:
    return (((1 / 2 if i < 3 else 1 / 10) if i == j else 0) if j < 5 else Fc(i, j - 5)) if i < 5 else Fc(j, i - 5) if j < 5 else Gm(i - 5, j - 5)
def Fs(i: Nat, e: Nat) -> Real:
    return sum(Fc(p, i) * sg(p, e) for p in range(5))
assert all(0 < kap(e) for e in range(10))
assert all(bu(i) < 20 for i in range(nb()))
assert psd(5 + nb(), lambda i, j: Mx(i, j))
def zimg(m: Nat, g: Nat) -> Nat:
    return prod(pr(eperm(g, e)) ** (m // 32 ** e % 32) for e in range(10))
def yimg(m: Nat, g: Nat) -> Nat:
    return prod(pr(e // 10 * 10 + eperm(g, e % 10)) ** (m // 4 ** e % 4) for e in range(20))
@table(12 * nA())
def AM(i: Nat) -> Nat:
    return zimg(Am(i // 12), i % 12)
@table(12 * nA())
def AC(i: Nat) -> Real:
    return (Ac(i // 12, 0) + Ac(i // 12, 1)) * esign(i % 12, Au(i // 12) % 10) * esign(i % 12, Av(i // 12) % 10)
def AU(i: Nat) -> Nat:
    return (Au(i // 12) // 10 * 10 + eperm(i % 12, Au(i // 12) % 10)) % 20
def AV(i: Nat) -> Nat:
    return (Av(i // 12) // 10 * 10 + eperm(i % 12, Av(i // 12) % 10)) % 20
@table(12 * nB())
def BM(i: Nat) -> Nat:
    return zimg(Bm(i // 12), i % 12)
@table(12 * nB())
def BC(i: Nat) -> Real:
    return (Bc(i // 12, 0) + Bc(i // 12, 1))
@table(12 * nB())
def BG(i: Nat) -> Nat:
    return yimg(Bg(i // 12), i % 12)
def BE(i: Nat) -> Nat:
    return eperm(i % 12, Be(i // 12)) % 10
@table(12 * nC())
def CM(i: Nat) -> Nat:
    return zimg(Cm(i // 12), i % 12)
@table(12 * nC())
def CC(i: Nat) -> Real:
    return (Cc(i // 12, 0) + Cc(i // 12, 1))
@table(12 * nC())
def CG(i: Nat) -> Nat:
    return yimg(Cg(i // 12), i % 12)
def CE(i: Nat) -> Nat:
    return eperm(i % 12, Ce(i // 12)) % 10
def nP() -> Nat: ...
def dP() -> Nat: ...
def Pt(i: Nat) -> Nat: ...
def Pg(i: Nat) -> Nat: ...
def Pz(i: Nat) -> Nat: ...
def Pm(i: Nat, j: Nat) -> Nat: ...
def Px(i: Nat, j: Nat, k: Nat) -> Real: ...
def PX(i: Nat, j: Nat, k: Nat) -> Real:
    return unit * Px(Pt(i), max(j, k), min(j, k))
assert all(psd(dP(), lambda j, k: PX(i, j, k)) for i in range(nP()))
def nQ() -> Nat: ...
def dQ() -> Nat: ...
def Qt(i: Nat) -> Nat: ...
def Qg(i: Nat) -> Nat: ...
def Qz(i: Nat) -> Nat: ...
def Qm(i: Nat, j: Nat) -> Nat: ...
def Qx(i: Nat, j: Nat, k: Nat) -> Real: ...
def QX(i: Nat, j: Nat, k: Nat) -> Real:
    return unit * Qx(Qt(i), max(j, k), min(j, k))
assert all(psd(dQ(), lambda j, k: QX(i, j, k)) for i in range(nQ()))
def nR() -> Nat: ...
def dR() -> Nat: ...
def Rt(i: Nat) -> Nat: ...
def Rg(i: Nat) -> Nat: ...
def Rz(i: Nat) -> Nat: ...
def Rm(i: Nat, j: Nat) -> Nat: ...
def Rx(i: Nat, j: Nat, k: Nat) -> Real: ...
def RX(i: Nat, j: Nat, k: Nat) -> Real:
    return unit * Rx(Rt(i), max(j, k), min(j, k))
assert all(psd(dR(), lambda j, k: RX(i, j, k)) for i in range(nR()))
# The terms of the certificate (coefficient, two monomial codes), joined into one list.
N0 = 0
def Tc0(t: Nat) -> Real:
    return 0
def Tm0(t: Nat) -> Nat:
    return 0
def Tg0(t: Nat) -> Nat:
    return 0
N1 = N0 + (1) * (1) * (10) * (1)
def Sc0(i: Nat, j: Nat, k: Nat, l: Nat) -> Real:
    return 0.00001 - (1 if k < 3 or k == 9 else -1)
def Tc1(t: Nat) -> Real:
    return Tc0(t) if t < N0 else Sc0((t - N0) // (1) // (10) // (1), (t - N0) // (1) // (10) % (1), (t - N0) // (1) % (10), (t - N0) % (1))
def Sm0(i: Nat, j: Nat, k: Nat, l: Nat) -> Nat:
    return 1
def Tm1(t: Nat) -> Nat:
    return Tm0(t) if t < N0 else Sm0((t - N0) // (1) // (10) // (1), (t - N0) // (1) // (10) % (1), (t - N0) // (1) % (10), (t - N0) % (1))
def Sg0(i: Nat, j: Nat, k: Nat, l: Nat) -> Nat:
    return 400 + pr(k)
def Tg1(t: Nat) -> Nat:
    return Tg0(t) if t < N0 else Sg0((t - N0) // (1) // (10) // (1), (t - N0) // (1) // (10) % (1), (t - N0) // (1) % (10), (t - N0) % (1))
N2 = N1 + (1) * (nb()) * (nb()) * (1)
def Sc1(i: Nat, j: Nat, k: Nat, l: Nat) -> Real:
    return Gm(j, k)
def Tc2(t: Nat) -> Real:
    return Tc1(t) if t < N1 else Sc1((t - N1) // (1) // (nb()) // (nb()), (t - N1) // (1) // (nb()) % (nb()), (t - N1) // (1) % (nb()), (t - N1) % (1))
def Sm1(i: Nat, j: Nat, k: Nat, l: Nat) -> Nat:
    return bm(j) * bm(k)
def Tm2(t: Nat) -> Nat:
    return Tm1(t) if t < N1 else Sm1((t - N1) // (1) // (nb()) // (nb()), (t - N1) // (1) // (nb()) % (nb()), (t - N1) // (1) % (nb()), (t - N1) % (1))
def Sg1(i: Nat, j: Nat, k: Nat, l: Nat) -> Nat:
    return dk(bu(j), bu(k))
def Tg2(t: Nat) -> Nat:
    return Tg1(t) if t < N1 else Sg1((t - N1) // (1) // (nb()) // (nb()), (t - N1) // (1) // (nb()) % (nb()), (t - N1) // (1) % (nb()), (t - N1) % (1))
N3 = N2 + (1) * (nb()) * (1) * (3)
def Sc2(i: Nat, j: Nat, k: Nat, l: Nat) -> Real:
    return -Fs(j, bu(j) % 10) * ((2 if l == 0 else 0) if bu(j) < 10 else kap(bu(j) % 10) * (5 if l == 0 else -6 if l == 1 else 1) / 4)
def Tc3(t: Nat) -> Real:
    return Tc2(t) if t < N2 else Sc2((t - N2) // (3) // (1) // (nb()), (t - N2) // (3) // (1) % (nb()), (t - N2) // (3) % (1), (t - N2) % (3))
def Sm2(i: Nat, j: Nat, k: Nat, l: Nat) -> Nat:
    return bm(j) * pr(bu(j) % 10) ** l
def Tm3(t: Nat) -> Nat:
    return Tm2(t) if t < N2 else Sm2((t - N2) // (3) // (1) // (nb()), (t - N2) // (3) // (1) % (nb()), (t - N2) // (3) % (1), (t - N2) % (3))
def Sg2(i: Nat, j: Nat, k: Nat, l: Nat) -> Nat:
    return 400 + wg(bu(j))
def Tg3(t: Nat) -> Nat:
    return Tg2(t) if t < N2 else Sg2((t - N2) // (3) // (1) // (nb()), (t - N2) // (3) // (1) % (nb()), (t - N2) // (3) % (1), (t - N2) % (3))
N4 = N3 + (1) * (nb()) * (10) * (3)
def Sc3(i: Nat, j: Nat, k: Nat, l: Nat) -> Real:
    return -Fs(j, k) * be(j, k) * kap(k) / 2 * (-2 if l == 1 else 1)
def Tc4(t: Nat) -> Real:
    return Tc3(t) if t < N3 else Sc3((t - N3) // (3) // (10) // (nb()), (t - N3) // (3) // (10) % (nb()), (t - N3) // (3) % (10), (t - N3) % (3))
def Sm3(i: Nat, j: Nat, k: Nat, l: Nat) -> Nat:
    return bd(j, k) * pr(k) ** l
def Tm4(t: Nat) -> Nat:
    return Tm3(t) if t < N3 else Sm3((t - N3) // (3) // (10) // (nb()), (t - N3) // (3) // (10) % (nb()), (t - N3) // (3) % (10), (t - N3) % (3))
def Sg3(i: Nat, j: Nat, k: Nat, l: Nat) -> Nat:
    return dk(bu(j), k)
def Tg4(t: Nat) -> Nat:
    return Tg3(t) if t < N3 else Sg3((t - N3) // (3) // (10) // (nb()), (t - N3) // (3) // (10) % (nb()), (t - N3) // (3) % (10), (t - N3) % (3))
N5 = N4 + (1) * (12 * nA()) * (1) * (17)
def Sc4(i: Nat, j: Nat, k: Nat, l: Nat) -> Real:
    return AC(j) * (1 if l == 16 else (-1) ** (l % 2 + l // 2 % 2 + l // 4 % 2 + l // 8) * wc(AU(j)) * wc(AV(j)) / 2)
def Tc5(t: Nat) -> Real:
    return Tc4(t) if t < N4 else Sc4((t - N4) // (17) // (1) // (12 * nA()), (t - N4) // (17) // (1) % (12 * nA()), (t - N4) // (17) % (1), (t - N4) % (17))
def Sm4(i: Nat, j: Nat, k: Nat, l: Nat) -> Nat:
    return AM(j) * (1 if l == 16 else wm(AU(j), l % 2) * wm(AV(j), l // 2 % 2))
def Tm5(t: Nat) -> Nat:
    return Tm4(t) if t < N4 else Sm4((t - N4) // (17) // (1) // (12 * nA()), (t - N4) // (17) // (1) % (12 * nA()), (t - N4) // (17) % (1), (t - N4) % (17))
def Sg4(i: Nat, j: Nat, k: Nat, l: Nat) -> Nat:
    return dk(AU(j), AV(j)) if l == 16 else 400 + wg(AU(j)) * wg(AV(j)) * rr(ept(AU(j), l // 4 % 2), ept(AV(j), l // 8))
def Tg5(t: Nat) -> Nat:
    return Tg4(t) if t < N4 else Sg4((t - N4) // (17) // (1) // (12 * nA()), (t - N4) // (17) // (1) % (12 * nA()), (t - N4) // (17) % (1), (t - N4) % (17))
N6 = N5 + (1) * (12 * nB()) * (1) * (4)
def Sc5(i: Nat, j: Nat, k: Nat, l: Nat) -> Real:
    return BC(j) * (kap(BE(j)) if l == 0 else -kap(BE(j)) if l == 1 else -1)
def Tc6(t: Nat) -> Real:
    return Tc5(t) if t < N5 else Sc5((t - N5) // (4) // (1) // (12 * nB()), (t - N5) // (4) // (1) % (12 * nB()), (t - N5) // (4) % (1), (t - N5) % (4))
def Sm5(i: Nat, j: Nat, k: Nat, l: Nat) -> Nat:
    return BM(j) * pr(BE(j)) ** (l % 2)
def Tm6(t: Nat) -> Nat:
    return Tm5(t) if t < N5 else Sm5((t - N5) // (4) // (1) // (12 * nB()), (t - N5) // (4) // (1) % (12 * nB()), (t - N5) // (4) % (1), (t - N5) % (4))
def Sg5(i: Nat, j: Nat, k: Nat, l: Nat) -> Nat:
    return 400 + BG(j) * (pr(10 + BE(j)) if l < 2 else 1)
def Tg6(t: Nat) -> Nat:
    return Tg5(t) if t < N5 else Sg5((t - N5) // (4) // (1) // (12 * nB()), (t - N5) // (4) // (1) % (12 * nB()), (t - N5) // (4) % (1), (t - N5) % (4))
N7 = N6 + (1) * (12 * nC()) * (1) * (2)
def Sc6(i: Nat, j: Nat, k: Nat, l: Nat) -> Real:
    return CC(j) * (1 if l == 0 else -1)
def Tc7(t: Nat) -> Real:
    return Tc6(t) if t < N6 else Sc6((t - N6) // (2) // (1) // (12 * nC()), (t - N6) // (2) // (1) % (12 * nC()), (t - N6) // (2) % (1), (t - N6) % (2))
def Sm6(i: Nat, j: Nat, k: Nat, l: Nat) -> Nat:
    return CM(j)
def Tm7(t: Nat) -> Nat:
    return Tm6(t) if t < N6 else Sm6((t - N6) // (2) // (1) // (12 * nC()), (t - N6) // (2) // (1) % (12 * nC()), (t - N6) // (2) % (1), (t - N6) % (2))
def Sg6(i: Nat, j: Nat, k: Nat, l: Nat) -> Nat:
    return 400 + CG(j) * (pr(10 + CE(j)) * pr(CE(j)) if l == 0 else 1)
def Tg7(t: Nat) -> Nat:
    return Tg6(t) if t < N6 else Sg6((t - N6) // (2) // (1) // (12 * nC()), (t - N6) // (2) // (1) % (12 * nC()), (t - N6) // (2) % (1), (t - N6) % (2))
N8 = N7 + (nP()) * (dP()) * (dP()) * (2)
def Sc7(i: Nat, j: Nat, k: Nat, l: Nat) -> Real:
    return PX(i, j, k) * (1 if l == 0 else -1)
def Tc8(t: Nat) -> Real:
    return Tc7(t) if t < N7 else Sc7((t - N7) // (2) // (dP()) // (dP()), (t - N7) // (2) // (dP()) % (dP()), (t - N7) // (2) % (dP()), (t - N7) % (2))
def Sm7(i: Nat, j: Nat, k: Nat, l: Nat) -> Nat:
    return Pm(i, j) * Pm(i, k) * (1 if l == 0 else Pz(i) ** 2)
def Tm8(t: Nat) -> Nat:
    return Tm7(t) if t < N7 else Sm7((t - N7) // (2) // (dP()) // (dP()), (t - N7) // (2) // (dP()) % (dP()), (t - N7) // (2) % (dP()), (t - N7) % (2))
def Sg7(i: Nat, j: Nat, k: Nat, l: Nat) -> Nat:
    return 400 + Pg(i)
def Tg8(t: Nat) -> Nat:
    return Tg7(t) if t < N7 else Sg7((t - N7) // (2) // (dP()) // (dP()), (t - N7) // (2) // (dP()) % (dP()), (t - N7) // (2) % (dP()), (t - N7) % (2))
N9 = N8 + (nQ()) * (dQ()) * (dQ()) * (2)
def Sc8(i: Nat, j: Nat, k: Nat, l: Nat) -> Real:
    return QX(i, j, k) * (1 if l == 0 else -1)
def Tc9(t: Nat) -> Real:
    return Tc8(t) if t < N8 else Sc8((t - N8) // (2) // (dQ()) // (dQ()), (t - N8) // (2) // (dQ()) % (dQ()), (t - N8) // (2) % (dQ()), (t - N8) % (2))
def Sm8(i: Nat, j: Nat, k: Nat, l: Nat) -> Nat:
    return Qm(i, j) * Qm(i, k) * (1 if l == 0 else Qz(i) ** 2)
def Tm9(t: Nat) -> Nat:
    return Tm8(t) if t < N8 else Sm8((t - N8) // (2) // (dQ()) // (dQ()), (t - N8) // (2) // (dQ()) % (dQ()), (t - N8) // (2) % (dQ()), (t - N8) % (2))
def Sg8(i: Nat, j: Nat, k: Nat, l: Nat) -> Nat:
    return 400 + Qg(i)
def Tg9(t: Nat) -> Nat:
    return Tg8(t) if t < N8 else Sg8((t - N8) // (2) // (dQ()) // (dQ()), (t - N8) // (2) // (dQ()) % (dQ()), (t - N8) // (2) % (dQ()), (t - N8) % (2))
N10 = N9 + (nR()) * (dR()) * (dR()) * (2)
def Sc9(i: Nat, j: Nat, k: Nat, l: Nat) -> Real:
    return RX(i, j, k) * (1 if l == 0 else -1)
def Tc10(t: Nat) -> Real:
    return Tc9(t) if t < N9 else Sc9((t - N9) // (2) // (dR()) // (dR()), (t - N9) // (2) // (dR()) % (dR()), (t - N9) // (2) % (dR()), (t - N9) % (2))
def Sm9(i: Nat, j: Nat, k: Nat, l: Nat) -> Nat:
    return Rm(i, j) * Rm(i, k) * (1 if l == 0 else Rz(i) ** 2)
def Tm10(t: Nat) -> Nat:
    return Tm9(t) if t < N9 else Sm9((t - N9) // (2) // (dR()) // (dR()), (t - N9) // (2) // (dR()) % (dR()), (t - N9) // (2) % (dR()), (t - N9) % (2))
def Sg9(i: Nat, j: Nat, k: Nat, l: Nat) -> Nat:
    return 400 + Rg(i)
def Tg10(t: Nat) -> Nat:
    return Tg9(t) if t < N9 else Sg9((t - N9) // (2) // (dR()) // (dR()), (t - N9) // (2) // (dR()) % (dR()), (t - N9) // (2) % (dR()), (t - N9) % (2))
# A merge sort brings like terms together. Only its asserted outcome is used.
@table(N10)
def key(t: Nat) -> Nat:
    return Tm10(t) + Tg10(t) % 1000000007 * 9876543211 % 1000000009 * 9123456791 + Tg10(t)
def o0(t: Nat) -> Nat:
    return t
def f0(a: Nat, k: Nat, lo: Nat, n: Nat) -> Nat:
    return lo if n == 0 else f0(a, k, lo + n - n // 2, n // 2) if key(o0(a + lo + (n - 1) // 2)) <= key(o0(a + 1 + k - 1 - lo - (n - 1) // 2)) else f0(a, k, lo, (n - 1) // 2)
@table(N10)
def o1(t: Nat) -> Nat:
    k = t % 2
    a = t - k
    m = min(1, N10 - a - 1)
    i = f0(a, k, k - m, min(k, 1) - (k - m))
    return o0(a + i) if k - i == m or (i < 1 and key(o0(a + i)) <= key(o0(a + 1 + k - i))) else o0(a + 1 + k - i)
# Left out here: 225 repetitive lines, which define f1, o2, f2, o3, f3, o4, f4, o5, f5, o6, f6, o7 and more.

assert all(o26(s) < N10 for s in range(N10))
assert all(key(o26(s)) < key(o26(s + 1)) or (key(o26(s)) == key(o26(s + 1)) and o26(s) < o26(s + 1)) for s in range(N10 - 1))
@table(N10)
def OM(s: Nat) -> Nat:
    return Tm10(o26(s))
@table(N10)
def OG(s: Nat) -> Nat:
    return Tg10(o26(s))
def same(s: Nat) -> Nat:
    return 1 if s + 1 < N10 and OM(s) == OM(s + 1) and OG(s) == OG(s + 1) else 0
@table(N10)
def acc(s: Nat) -> Real:
    return Tc10(o26(s)) + (0 if s == 0 else acc(s - 1) if same(s - 1) == 1 else 0)
def fin(s: Nat) -> Real:
    return 0 if same(s) == 1 or OM(s) == 0 or OG(s) == 400 else acc(s)
assert all(OG(s) < 402 or 0 < sum(1 if OG(s) == 400 + pr(e) else 0 for e in range(10)) or fin(s) == 0 for s in range(N10))
assert show(sum(0 if OG(s) < 402 else abs(fin(s)) for s in range(N10))) <= 0.00001
assert show(sum(abs(fin(s)) if OG(s) < 402 else 0 for s in range(N10))) <= 0.991825
# Upper bound: correlated Gaussians.
@table(ng(), 5, 5)
def GA(a: Nat, p: Nat, q: Nat) -> Real:
    return ga(a, max(p, q), min(p, q))
assert all(psd(5, lambda p, q: GA(a, p, q) - (0.000000000001 if p == q else 0)) for a in range(ng()))
def piv(a: Nat, b: Nat) -> Real:
    u00 = GA(a, 0, 0) + GA(b, 0, 0)
    u10 = GA(a, 1, 0) + GA(b, 1, 0)
    l10 = u10 / u00
    u11 = GA(a, 1, 1) + GA(b, 1, 1) - u10 * l10
    u20 = GA(a, 2, 0) + GA(b, 2, 0)
    l20 = u20 / u00
    u21 = GA(a, 2, 1) + GA(b, 2, 1) - u20 * l10
    l21 = u21 / u11
    u22 = GA(a, 2, 2) + GA(b, 2, 2) - u20 * l20 - u21 * l21
    u30 = GA(a, 3, 0) + GA(b, 3, 0)
    l30 = u30 / u00
    u31 = GA(a, 3, 1) + GA(b, 3, 1) - u30 * l10
    l31 = u31 / u11
    u32 = GA(a, 3, 2) + GA(b, 3, 2) - u30 * l20 - u31 * l21
    l32 = u32 / u22
    u33 = GA(a, 3, 3) + GA(b, 3, 3) - u30 * l30 - u31 * l31 - u32 * l32
    u40 = GA(a, 4, 0) + GA(b, 4, 0)
    l40 = u40 / u00
    u41 = GA(a, 4, 1) + GA(b, 4, 1) - u40 * l10
    l41 = u41 / u11
    u42 = GA(a, 4, 2) + GA(b, 4, 2) - u40 * l20 - u41 * l21
    l42 = u42 / u22
    u43 = GA(a, 4, 3) + GA(b, 4, 3) - u40 * l30 - u41 * l31 - u42 * l32
    l43 = u43 / u33
    u44 = GA(a, 4, 4) + GA(b, 4, 4) - u40 * l40 - u41 * l41 - u42 * l42 - u43 * l43
    return min(u00, min(u11, min(u22, min(u33, u44))))
cpi = 2 / sqrt(pi)
def elem(a: Nat, b: Nat) -> Real:
    u00 = GA(a, 0, 0) + GA(b, 0, 0)
    u10 = GA(a, 1, 0) + GA(b, 1, 0)
    l10 = u10 / u00
    u11 = GA(a, 1, 1) + GA(b, 1, 1) - u10 * l10
    u20 = GA(a, 2, 0) + GA(b, 2, 0)
    l20 = u20 / u00
    u21 = GA(a, 2, 1) + GA(b, 2, 1) - u20 * l10
    l21 = u21 / u11
    u22 = GA(a, 2, 2) + GA(b, 2, 2) - u20 * l20 - u21 * l21
    u30 = GA(a, 3, 0) + GA(b, 3, 0)
    l30 = u30 / u00
    u31 = GA(a, 3, 1) + GA(b, 3, 1) - u30 * l10
    l31 = u31 / u11
    u32 = GA(a, 3, 2) + GA(b, 3, 2) - u30 * l20 - u31 * l21
    l32 = u32 / u22
    u33 = GA(a, 3, 3) + GA(b, 3, 3) - u30 * l30 - u31 * l31 - u32 * l32
    u40 = GA(a, 4, 0) + GA(b, 4, 0)
    l40 = u40 / u00
    u41 = GA(a, 4, 1) + GA(b, 4, 1) - u40 * l10
    l41 = u41 / u11
    u42 = GA(a, 4, 2) + GA(b, 4, 2) - u40 * l20 - u41 * l21
    l42 = u42 / u22
    u43 = GA(a, 4, 3) + GA(b, 4, 3) - u40 * l30 - u41 * l31 - u42 * l32
    l43 = u43 / u33
    u44 = GA(a, 4, 4) + GA(b, 4, 4) - u40 * l40 - u41 * l41 - u42 * l42 - u43 * l43
    d0 = 1 / u00
    m10 = -l10
    d1 = 1 / u11
    m20 = -l20 - l21 * m10
    m21 = -l21
    d2 = 1 / u22
    m30 = -l30 - l31 * m10 - l32 * m20
    m31 = -l31 - l32 * m21
    m32 = -l32
    d3 = 1 / u33
    m40 = -l40 - l41 * m10 - l42 * m20 - l43 * m30
    m41 = -l41 - l42 * m21 - l43 * m31
    m42 = -l42 - l43 * m32
    m43 = -l43
    d4 = 1 / u44
    c00 = d0 + d1 * m10 * m10 + d2 * m20 * m20 + d3 * m30 * m30 + d4 * m40 * m40
    c10 = d1 * m10 + d2 * m21 * m20 + d3 * m31 * m30 + d4 * m41 * m40
    c11 = d1 + d2 * m21 * m21 + d3 * m31 * m31 + d4 * m41 * m41
    c20 = d2 * m20 + d3 * m32 * m30 + d4 * m42 * m40
    c21 = d2 * m21 + d3 * m32 * m31 + d4 * m42 * m41
    c22 = d2 + d3 * m32 * m32 + d4 * m42 * m42
    c30 = d3 * m30 + d4 * m43 * m40
    c31 = d3 * m31 + d4 * m43 * m41
    c32 = d3 * m32 + d4 * m43 * m42
    c33 = d3 + d4 * m43 * m43
    c40 = d4 * m40
    c41 = d4 * m41
    c42 = d4 * m42
    c43 = d4 * m43
    c44 = d4
    return (3 * (GA(a, 0, 0) * (c00 * GA(b, 0, 0) + c10 * GA(b, 0, 1) + c20 * GA(b, 0, 2) + c30 * GA(b, 0, 3) + c40 * GA(b, 0, 4)) + GA(a, 0, 1) * (c10 * GA(b, 0, 0) + c11 * GA(b, 0, 1) + c21 * GA(b, 0, 2) + c31 * GA(b, 0, 3) + c41 * GA(b, 0, 4)) + GA(a, 0, 2) * (c20 * GA(b, 0, 0) + c21 * GA(b, 0, 1) + c22 * GA(b, 0, 2) + c32 * GA(b, 0, 3) + c42 * GA(b, 0, 4)) + GA(a, 0, 3) * (c30 * GA(b, 0, 0) + c31 * GA(b, 0, 1) + c32 * GA(b, 0, 2) + c33 * GA(b, 0, 3) + c43 * GA(b, 0, 4)) + GA(a, 0, 4) * (c40 * GA(b, 0, 0) + c41 * GA(b, 0, 1) + c42 * GA(b, 0, 2) + c43 * GA(b, 0, 3) + c44 * GA(b, 0, 4))) + 3  … (2757 more characters)
assert all(0 < piv(a, b) for a in range(ng()) for b in range(ng()))
assert show(sum(gc(a) * gc(b) * elem(a, b) for a in range(ng()) for b in range(ng()))) < 0
```

The certificate's arrays, by value or by size: ga: 6000 × 5 × 5; gc: 6000; ng = 6000; kap = [0.875, 0.875, 0.875, 0.875, 0.875, 0.875, 0.875, 0.875, 0.875, 0.875]; eperm: 12 × 10; esign: 12 × 10; nb = 1410; bu: 1410; be: 1410 × 10; bperm: 12 × 1410; bsign: 12 × 1410; brep: 1410; bgr: 1410; rows: 177 × 1410; Fc: 5 × 1410; nP = 1; dP = 801; Px: 1 × 801 × 801; Pm: 1 × 801; Pt = [0]; Pg = [1]; Pz = [0]; nQ = 10; dQ = 177; Qx: 3 × 177 × 177; Qm: 10 × 177; Qt = [0, 0, 0, 1, 1, 1, 1, 1, 1, 2]; Qg = [29, 23, 19, 17, 7, 13, 5, 11, 3, 2]; Qz = [0, 0, 0, 0, 0, 0, 0, 0, 0, 0]; nR = 90; dR = 1; Rx = [[[5016]], [[4167]], [[4505]], [[5880]], [[3437]], [[1933]], [[416]], [[792]], [[398]], [[786]], [[9912]], [[7666]]]; Rm: 90 × 1; Rt: 90; Rg: 90; Rz: 90; nA = 14834; Ac: 14834 × 2; Au: 14834; Av: 14834; Am: 14834; nB = 22425; Bc: 22425 × 2; Be: 22425; Bg: 22425; Bm: 22425; nC = 18796; Cc: 18796 × 2; Ce: 18796; Cg: 18796; Cm: 18796.

The calls to `show` printed:

```text
[2.729692837796587889798161e-7 +/- 8.63e-33]
[0.9918220191372650140903682 +/- 3.51e-27]
[-51361.66415137798284931722 +/- 9.02e-11]
```

## Proof

Comments that start with `-->` or `/->` are Lean's own output: what is new in the first goal and its hypotheses before the next tactic, apart from very long entries. In them, … is a subterm that hasn't changed since that goal or hypothesis was last shown.

```lean
noncomputable section
namespace Sol
open Finset Real Filter Topology Matrix
abbrev X := Fin 5 → Space
instance : (volume : Measure X).IsAddHaarMeasure := Measure.pi.isAddHaarMeasure _
def ee (i : Fin 5) (k : Fin 3) : X := Pi.single i (EuclideanSpace.single k 1)
lemma ee_app (i j k l) : ee i k j l = if l = k then (if j = i then 1 else 0) else 0 := by
  unfold ee; /-> ⊢ (Pi.single i (EuclideanSpace.single k 1) j).ofLp l = if l = k then if j = i then 1 else 0 else 0 -/ by_cases h : j = i <;> simp [h]
def LD (v : X) (f : X → ℝ) (d : ℝ) (x : X) : Prop := HasDerivAt (fun t : ℝ => f (x + t • v)) d 0
lemma LD.mul {v f g a b x} (h : LD v f a x) (k : LD v g b x) :
    LD v (fun x => f x * g x) (a * g x + f x * b) x := by
  have := HasDerivAt.fun_mul h k
  --> this : HasDerivAt (fun i => f (x + i • v) * g (x + i • v)) (a * g (x + 0 • v) + f (x + 0 • v) * b) 0
  simpa [LD] using this
lemma LD.comp {v f a b x} {g : ℝ → ℝ} (h : LD v f a x) (k : HasDerivAt g b (f x)) :
    LD v (fun x => g (f x)) (b * a) x := HasDerivAt.comp_of_eq 0 k h (by simp)
lemma LD.eq {v f a b x} (h : LD v f a x) (k : a = b) : LD v f b x := k ▸ h
lemma LD.cst (v x c) : LD v (fun _ => c) 0 x := hasDerivAt_const _ _
lemma LD.cm {v f a x} (h : LD v f a x) (c : ℝ) : LD v (fun x => c * f x) (c*a) x := HasDerivAt.const_mul c h
lemma LD.sum {ι} {s : Finset ι} {v x} {f : ι → X → ℝ} {a : ι → ℝ} (h : ∀ i, LD v (f i) (a i) x) :
    LD v (fun x => ∑ i ∈ s, f i x) (∑ i ∈ s, a i) x := HasDerivAt.fun_sum fun i _ => h i
lemma LD.co (v x : X) (i k) : LD v (fun x => x i k) (v i k) x := by
  simpa [LD] using ((hasDerivAt_id (0:ℝ)).mul_const (v i k)).const_add (x i k)
lemma LD.fd {f : X → ℝ} (h : ContDiff ℝ (⊤:ℕ∞) f) (v x) : LD v f (fderiv ℝ f x v) x :=
  (h.differentiable (by simp) x).hasFDerivAt.hasLineDerivAt v
lemma LD.fe {f : X → ℝ} {v x a} (k : LD v f a x) (h : ContDiff ℝ (⊤:ℕ∞) f) : fderiv ℝ f x v = a :=
  HasDerivAt.unique (LD.fd h v x) k
lemma fdc {f : X → ℝ} (h : ContDiff ℝ (⊤:ℕ∞) f) (v) : Continuous fun x => fderiv ℝ f x v :=
  (h.continuous_fderiv (by simp)).clm_apply continuous_const

lemma ibp {f g : X → ℝ} (v : X) (hf : Integrable f) (hg : Integrable g) (hm : Measurable g)
    (h : ∀ᵐ x : X, ∀ t : ℝ, LD v f (g (x + t • v)) (x + t • v)) : ∫ x, g x = 0 := by
  have I : Integrable (fun p : ℝ × X => g (p.2 + p.1 • v)) ((volume.restrict (Set.Ioc 0 1)).prod volume) := by
    rw [integrable_prod_iff (Measurable.aestronglyMeasurable (by fun_prop))]
    --> ⊢ (∀ᵐ (x : ℝ) ∂volume.restrict (Set.Ioc 0 1), Integrable (fun y => g ((x, y).2 + (x, y).1 • v)) volume) ∧ Integrable (fun x => ∫ (y : X), ‖g ((x, y).2 + (x, y).1 • v)‖) (volume.restrict (Set.Ioc 0 1))
    refine ⟨.of_forall fun t => hg.comp_add_right (t • v), ?_⟩
    --> ⊢ Integrable (fun x => ∫ (y : X), ‖g ((x, y).2 + (x, y).1 • v)‖) (volume.restrict (Set.Ioc 0 1))
    simp only [integral_add_right_eq_self (fun x => ‖g x‖)]
    --> ⊢ Integrable (fun x => ∫ (x : X), ‖g x‖ ∂volume) (volume.restrict (Set.Ioc 0 1))
    exact integrable_const _
  have S := integral_integral_swap (f := fun (t:ℝ) x => g (x + t • v)) I
  --> S : ∫ (x : ℝ) in Set.Ioc 0 1, ∫ (y : X), g (y + x • v) ∂volume ∂volume = ∫ (y : X), ∫ (x : ℝ) in Set.Ioc 0 1, g (y + x • v) ∂volume ∂volume
  simp only [integral_add_right_eq_self g] at S
  --> S : ∫ (x : ℝ) in Set.Ioc 0 1, ∫ (x : X), g x ∂volume ∂volume = …
  have : ∫ x, ∫ t in Set.Ioc (0:ℝ) 1, g (x + t • v) = ∫ x, (f (x + v) - f x) := by
    apply integral_congr_ae
    --> ⊢ (fun a => ∫ (t : ℝ) in Set.Ioc 0 1, g (a + t • v)) =ᵐ[volume] fun a => f (a + v) - f a
    filter_upwards [h, I.prod_left_ae] with x a b
    --> x : X;  a : ∀ (t : ℝ), LD v f (g (x + t • v)) (x + t • v)
    --> b : Integrable (fun x_1 => g (x + x_1 • v)) (volume.restrict (Set.Ioc 0 1))
    --> ⊢ ∫ (t : ℝ) in Set.Ioc 0 1, g (x + t • v) = f (x + v) - f x
    rw [← intervalIntegral.integral_of_le zero_le_one,
      intervalIntegral.integral_eq_sub_of_hasDerivAt (f := fun t : ℝ => f (x + t • v))]
    --> ⊢ f (x + 1 • v) - f (x + 0 • v) = f (x + v) - f x
    · simp
    --> ⊢ ∀ x_1 ∈ Set.uIcc 0 1, HasDerivAt (fun t => f (x + t • v)) (g (x + x_1 • v)) x_1
    · intro t _
      --> t : ℝ;  a✝ : t ∈ Set.uIcc 0 1  ⊢ HasDerivAt (fun t => f (x + t • v)) (g (x + t • v)) t
      have := HasDerivAt.comp_sub_const (f := fun s : ℝ => f (x + t • v + s • v)) t t (by rw [sub_self]; /-> ⊢ HasDerivAt (fun s => f (x + t • v + s • v)) ?m.374 0 -/ exact a t)
      --> this : HasDerivAt (fun x_1 => f (x + t • v + (x_1 - t) • v)) (g (x + t • v)) t
      simpa [sub_smul] using this
    --> ⊢ IntervalIntegrable (fun x_1 => g (x + x_1 • v)) volume 0 1
    · exact (intervalIntegrable_iff_integrableOn_Ioc_of_le zero_le_one).2 b
  rw [this, integral_sub (hf.comp_add_right v) hf, integral_add_right_eq_self] at S
  --> S : ∫ (x : ℝ) in Set.Ioc 0 1, ∫ (x : X), g x ∂volume ∂volume = (∫ (x : X), f x) - ∫ (a : X), f a
  simpa using S

lemma good : ∀ᵐ x : X, ∀ i j k, i ≠ j → x i k ≠ x j k := by
  simp only [ae_all_iff]
  --> ⊢ ∀ (i i_1 : Fin 5) (i_2 : Fin 3), i ≠ i_1 → ∀ᵐ (a : X), (a i).ofLp i_2 ≠ (a i_1).ofLp i_2
  intro i j k h
  --> i j : Fin 5;  k : Fin 3;  h : i ≠ j  ⊢ ∀ᵐ (a : X), (a i).ofLp k ≠ (a j).ofLp k
  let l : X →ₗ[ℝ] ℝ := ⟨⟨fun x => x i k - x j k, by intros; simp; ring⟩, by intros; simp; /-> m✝ : ℝ;  x✝ : X  ⊢ m✝ * (x✝ i).ofLp k - m✝ * (x✝ j).ofLp k = m✝ * ((x✝ i).ofLp k - (x✝ j).ofLp k) -/ ring⟩
  have := Measure.addHaar_submodule volume (LinearMap.ker l) (fun e => by
    --> e : l.ker = ⊤  ⊢ False
    have : ee i k ∈ LinearMap.ker l := e ▸ trivial
    simp [l, ee_app, h.symm] at this)
  --> this : volume ↑l.ker = 0
  refine measure_mono_null (fun x hx => ?_) this
  --> x : X;  hx : x ∈ {x | (fun a => (a i).ofLp k ≠ (a j).ofLp k) x}ᶜ  ⊢ x ∈ ↑l.ker
  simpa [l, sub_eq_zero] using hx
lemma nsq (v : Space) : ‖v‖^2 = ∑ k, v k * v k := by
  rw [EuclideanSpace.norm_sq_eq]; simp [sq]

abbrev Mat := Matrix (Fin 5) (Fin 5) ℝ
def cl (x : X) (k : Fin 3) : Fin 5 → ℝ := fun i => x i k
def QF (A : Mat) (x : X) : ℝ := ∑ k, cl x k ⬝ᵥ A *ᵥ cl x k
def GG (A : Mat) (x : X) : ℝ := exp (-QF A x)
@[fun_prop] lemma cod (i k) : ContDiff ℝ (⊤:ℕ∞) fun x : X => x i k := by fun_prop
@[fun_prop] lemma GGd (A) : ContDiff ℝ (⊤:ℕ∞) (GG A) := by
  unfold GG QF mulVec dotProduct cl; fun_prop
@[fun_prop] lemma GGc (A) : Continuous (GG A) := (GGd A).continuous
lemma GGp (A x) : 0 < GG A x := exp_pos _
lemma GGa (A B x) : GG (A+B) x = GG A x * GG B x := by
  simp [GG, QF, add_mulVec, sum_add_distrib, ← exp_add, add_comm]
def tr : X ≃ₗ[ℝ] (Fin 3 → Fin 5 → ℝ) where
  toFun := cl
  invFun y i := WithLp.toLp 2 fun k => y k i
  map_add' _ _ := rfl
  map_smul' _ _ := rfl
  left_inv _ := rfl
  right_inv _ := rfl
lemma Q1 (x) : QF 1 x = ∑ i, ‖x i‖^2 := by
  simp only [QF, one_mulVec, nsq, dotProduct, cl]; /-> ⊢ ∑ k, ∑ i, (x i).ofLp k * (x i).ofLp k = ∑ x_1, ∑ x_2, (x x_1).ofLp x_2 * (x x_1).ofLp x_2 -/ exact sum_comm
open MatrixOrder in
lemma fac {A : Mat} (h : A.PosDef) : ∃ T : X →ₗ[ℝ] X, |T.det| = √A.det ^ 3 ∧ ∀ x, QF A x = QF 1 (T x) := by
  obtain ⟨B, rfl⟩ : ∃ B : Mat, A = Bᵀ * B := CStarAlgebra.nonneg_iff_eq_star_mul_self.1 h.posSemidef.nonneg
  --> ⊢ ∃ T, |LinearMap.det T| = √(Bᵀ * B).det ^ 3 ∧ ∀ (x : X), QF (Bᵀ * B) x = QF 1 (T x)
  refine ⟨tr.symm.toLinearMap ∘ₗ (LinearMap.pi fun k => (toLin' B).comp (LinearMap.proj k)) ∘ₗ tr.symm.symm.toLinearMap, ?_, fun x => ?_⟩
  --> ⊢ |LinearMap.det (↑tr.symm ∘ₗ (LinearMap.pi fun k => toLin' B ∘ₗ LinearMap.proj k) ∘ₗ ↑tr.symm.symm)| = √(Bᵀ * B).det ^ 3
  · rw [LinearMap.det_conj, LinearMap.det_pi]; /-> ⊢ |∏ i, LinearMap.det (toLin' B)| = √(Bᵀ * B).det ^ 3 -/ simp [sqrt_mul_self_eq_abs]
  --> x : X
  --> ⊢ QF (Bᵀ * B) x = QF 1 ((↑tr.symm ∘ₗ (LinearMap.pi fun k => toLin' B ∘ₗ LinearMap.proj k) ∘ₗ ↑tr.symm.symm) x)
  · refine sum_congr rfl fun k _ => ?_
    --> k : Fin 3;  x✝ : k ∈ univ
    --> ⊢ cl x k ⬝ᵥ (Bᵀ * B) *ᵥ cl x k = cl … k ⬝ᵥ 1 *ᵥ cl ((↑tr.symm ∘ₗ (LinearMap.pi fun k => toLin' B ∘ₗ LinearMap.proj k) ∘ₗ ↑tr.symm.symm) x) k
    rw [one_mulVec, ← mulVec_mulVec, dotProduct_mulVec, vecMul_transpose]; /-> ⊢ B *ᵥ cl x k ⬝ᵥ B *ᵥ cl x k = … ⬝ᵥ … -/ rfl
def K0 := ∫ x, GG 1 x
lemma K0p : 0 < K0 := by
  simp only [K0, GG, Q1, ← sum_neg_distrib, exp_sum]
  --> ⊢ 0 < ∫ (x : X), ∏ x_1, rexp (-‖x x_1‖ ^ 2)
  rw [integral_fintype_prod_volume_eq_pow (fun v : Space => exp (-‖v‖^2))]
  --> ⊢ 0 < (∫ (x : Space), rexp (-‖x‖ ^ 2)) ^ Fintype.card (Fin 5)
  have := GaussianFourier.integral_rexp_neg_mul_sq_norm (V := Space) one_pos
  --> this : ∫ (v : Space), rexp (-1 * ‖v‖ ^ 2) = (π / 1) ^ (↑(Module.finrank ℝ Space) / 2)
  simp only [neg_mul, one_mul] at this
  --> this : ∫ (v : Space), rexp (-‖v‖ ^ 2) = (π / 1) ^ (↑(Module.finrank ℝ Space) / 2)
  rw [this]; /-> ⊢ 0 < ((π / 1) ^ (↑(Module.finrank ℝ Space) / 2)) ^ Fintype.card (Fin 5) -/ positivity
def HI (f : X → ℝ) (a : ℝ) := Integrable f ∧ ∫ x, f x = a
lemma HI.add {f g a b} (h : HI f a) (k : HI g b) : HI (fun x => f x + g x) (a+b) :=
  ⟨h.1.add k.1, by rw [integral_add h.1 k.1, h.2, k.2]⟩
lemma HI.cm {f a} (h : HI f a) (c : ℝ) : HI (fun x => c * f x) (c*a) :=
  ⟨h.1.const_mul c, by rw [integral_const_mul, h.2]⟩
lemma HI.sum {ι} (s : Finset ι) {f : ι → X → ℝ} {a : ι → ℝ} (h : ∀ i ∈ s, HI (f i) (a i)) :
    HI (fun x => ∑ i ∈ s, f i x) (∑ i ∈ s, a i) := …  -- left out, as it's much like another proof
lemma HI.eq {f g a b} (h : HI f a) (k : ∀ x, f x = g x) (l : a = b) : HI g b := funext k ▸ l ▸ h
def ov (A : Mat) := K0 / √A.det ^ 3
lemma ovp {A : Mat} (h : A.PosDef) : 0 < ov A := by
  have := K0p; have := h.det_pos; unfold ov; /-> this✝ : 0 < K0;  this : 0 < det A  ⊢ 0 < K0 / √(det A) ^ 3 -/ positivity
lemma G0 {A : Mat} (h : A.PosDef) : HI (GG A) (ov A) := by
  suffices s : ∫ x, GG A x = ov A from ⟨.of_integral_ne_zero (s ▸ (ovp h).ne'), s⟩
  obtain ⟨T, a, b⟩ := fac h
  --> T : X →ₗ[ℝ] X;  a : |LinearMap.det T| = √(det A) ^ 3;  b : ∀ (x : X), QF A x = QF 1 (T x)
  have := h.det_pos
  --> this : 0 < det A
  have n : T.det ≠ 0 := abs_pos.1 (by rw [a]; /-> ⊢ 0 < √(det A) ^ 3 -/ positivity)
  have := integral_map (μ := volume) T.continuous_of_finiteDimensional.aemeasurable (GGc 1).aestronglyMeasurable
  --> this : ∫ (y : X), GG 1 y ∂Measure.map (⇑T) volume = ∫ (x : X), GG 1 (T x)
  rw [Measure.map_linearMap_addHaar_eq_smul_addHaar _ n, integral_smul_measure, ENNReal.toReal_ofReal (abs_nonneg _), abs_inv, a] at this
  --> this : (√(det A) ^ 3)⁻¹ • ∫ (x : X), GG 1 x ∂volume = ∫ (x : X), GG 1 (T x)
  simp only [GG, b, ov, K0] at *
  --> this : (√(det A) ^ 3)⁻¹ • ∫ (x : X), rexp (-QF 1 x) ∂volume = ∫ (x : X), rexp (-QF 1 (T x))
  --> b : ∀ (x : X), True  ⊢ ∫ (x : X), rexp (-QF 1 (T x)) = (∫ (x : X), rexp (-QF 1 x)) / √(det A) ^ 3
  rw [← this, smul_eq_mul]; /-> ⊢ (√(det A) ^ 3)⁻¹ * ∫ (x : X), rexp (-QF 1 x) ∂volume = (∫ (x : X), rexp (-QF 1 x)) / √(det A) ^ 3 -/ ring
def ln (u : Fin 5 → ℝ) (k : Fin 3) (x : X) := u ⬝ᵥ cl x k
@[fun_prop] lemma lnc (u k) : Continuous (ln u k) := by unfold ln dotProduct cl; /-> ⊢ Continuous fun x => ∑ i, u i * (x i).ofLp k -/ fun_prop
lemma lnD (u k v x) : LD v (ln u k) (ln u k v) x := LD.sum (s := univ) (f := fun i x => u i * x i k) fun i => (LD.co v x i k).cm (u i)
lemma sw {A : Mat} (h : A.PosDef) (a b) : a ⬝ᵥ A *ᵥ b = (A *ᵥ a) ⬝ᵥ b := by
  rw [dotProduct_mulVec, ← mulVec_transpose, show Aᵀ = A from h.1]
def vv (c : Fin 5 → ℝ) (k : Fin 3) : X := tr.symm (Pi.single k c)
lemma clv (c k l) : cl (vv c k) l = if l = k then c else 0 := Pi.single_apply k c l
lemma GD {A : Mat} (h : A.PosDef) (c k x) : LD (vv c k) (GG A) (-2 * ln (A *ᵥ c) k x * GG A x) x := by
  have : LD (vv c k) (QF A) (∑ l, (cl (vv c k) l ⬝ᵥ A *ᵥ cl x l + cl x l ⬝ᵥ A *ᵥ cl (vv c k) l)) x :=
    LD.sum fun l => (LD.sum fun i => (LD.co _ x i l).mul (lnD (A i) l _ x)).eq sum_add_distrib
  refine (this.comp (hasDerivAt_neg _).exp).eq ?_
  --> ⊢ rexp (-QF A x) * -1 * ∑ l, (cl (vv c k) l ⬝ᵥ A *ᵥ cl x l + cl x l ⬝ᵥ A *ᵥ cl (vv c k) l) = -2 * ln (A *ᵥ c) k x * GG A x
  rw [Fintype.sum_eq_single k (fun l n => by simp [clv, n]), clv, if_pos rfl, sw h, dotProduct_comm (cl x k)]
  --> ⊢ rexp (-QF A x) * -1 * (A *ᵥ c ⬝ᵥ cl x k + A *ᵥ c ⬝ᵥ cl x k) = -2 * ln (A *ᵥ c) k x * GG A x
  unfold GG ln; /-> ⊢ rexp (-QF A x) * -1 * (A *ᵥ c ⬝ᵥ cl x k + A *ᵥ c ⬝ᵥ cl x k) = -2 * A *ᵥ c ⬝ᵥ cl x k * rexp (-QF A x) -/ ring
lemma Ainv {A : Mat} (h : A.PosDef) (u) : A *ᵥ A⁻¹ *ᵥ u = u := by
  rw [mulVec_mulVec, mul_nonsing_inv _ h.det_pos.ne'.isUnit, one_mulVec]
lemma G2i {A : Mat} (h : A.PosDef) (u k) : Integrable fun x => ln u k x ^2 * GG A x := by
  have p : ∀ a, 0 ≤ a ⬝ᵥ A *ᵥ a := h.posSemidef.dotProduct_mulVec_nonneg
  obtain ⟨c, rfl⟩ : ∃ c, A *ᵥ c = u := ⟨_, Ainv h u⟩
  --> ⊢ Integrable (fun x => ln (A *ᵥ c) k x ^ 2 * GG A x) volume
  refine ((G0 (h.smul (a := (1/2:ℝ)) (by norm_num))).1.const_mul ((c ⬝ᵥ A *ᵥ c) * 2)).mono' (by fun_prop) (.of_forall fun x => ?_)
  --> x : X  ⊢ ‖ln (A *ᵥ c) k x ^ 2 * GG A x‖ ≤ c ⬝ᵥ A *ᵥ c * 2 * GG ((1 / 2) • A) x
  have d := discrim_le_zero (a := c ⬝ᵥ A *ᵥ c) (b := 2 * ln (A *ᵥ c) k x) (c := QF A x) (fun t => by
    --> t : ℝ  ⊢ 0 ≤ c ⬝ᵥ A *ᵥ c * (t * t) + 2 * ln (A *ᵥ c) k x * t + QF A x
    have a := p (t • c + cl x k)
    --> a : 0 ≤ (t • c + cl x k) ⬝ᵥ A *ᵥ (t • c + cl x k)
    have b : _ ≤ QF A x := single_le_sum (fun l _ => p (cl x l)) (mem_univ k)
    --> b : cl x k ⬝ᵥ A *ᵥ cl x k ≤ QF A x
    simp only [mulVec_add, mulVec_smul, add_dotProduct, dotProduct_add, smul_dotProduct, dotProduct_smul, smul_eq_mul] at a
    --> a : 0 ≤ t * (t * c ⬝ᵥ A *ᵥ c + cl x k ⬝ᵥ A *ᵥ c) + (t * c ⬝ᵥ A *ᵥ cl x k + cl x k ⬝ᵥ A *ᵥ cl x k)
    rw [sw h c (cl x k), dotProduct_comm (cl x k) (A *ᵥ c)] at a
    --> a : 0 ≤ t * (t * c ⬝ᵥ A *ᵥ c + A *ᵥ c ⬝ᵥ cl x k) + (t * A *ᵥ c ⬝ᵥ cl x k + cl x k ⬝ᵥ A *ᵥ cl x k)
    unfold ln; /-> ⊢ 0 ≤ c ⬝ᵥ A *ᵥ c * (t * t) + 2 * A *ᵥ c ⬝ᵥ cl x k * t + QF A x -/ linarith)
  --> d : discrim (c ⬝ᵥ A *ᵥ c) (2 * ln (A *ᵥ c) k x) (QF A x) ≤ 0
  have e : GG ((1/2:ℝ) • A) x = exp (QF A x / 2) * GG A x := by
    simp only [GG, QF, smul_mulVec, dotProduct_smul, smul_eq_mul, ← Finset.mul_sum, ← exp_add]; congr 1; /-> ⊢ -(1 / 2 * ∑ i, cl x i ⬝ᵥ A *ᵥ cl x i) = (∑ i, cl x i ⬝ᵥ A *ᵥ cl x i) / 2 + -∑ i, cl x i ⬝ᵥ A *ᵥ cl x i -/ ring
  have := GGp A x
  --> this : 0 < GG A x
  rw [norm_of_nonneg (by positivity), e, ← mul_assoc]
  --> ⊢ ln (A *ᵥ c) k x ^ 2 * GG A x ≤ c ⬝ᵥ A *ᵥ c * 2 * rexp (QF A x / 2) * GG A x
  gcongr
  --> ⊢ ln (A *ᵥ c) k x ^ 2 ≤ c ⬝ᵥ A *ᵥ c * 2 * rexp (QF A x / 2)
  unfold discrim at d
  --> d : (2 * ln (A *ᵥ c) k x) ^ 2 - 4 * c ⬝ᵥ A *ᵥ c * QF A x ≤ 0
  nlinarith [p c, add_one_le_exp (QF A x / 2)]
lemma G2 {A : Mat} (h : A.PosDef) (u w k) : HI (fun x => ln u k x * ln w k x * GG A x) (u ⬝ᵥ A⁻¹ *ᵥ w / 2 * ov A) := by
  have I : Integrable fun x => ln u k x * ln w k x * GG A x :=
    (((G2i h (u+w) k).sub (G2i h (u-w) k)).div_const 4).congr (.of_forall fun x => by
      --> x : X
      --> ⊢ (fun x => ((fun x => ln (u + w) k x ^ 2 * GG A x) - fun x => ln (u - w) k x ^ 2 * GG A x) x / 4) x = … x
      simp only [ln, Pi.sub_apply, add_dotProduct, sub_dotProduct]; /-> ⊢ ((u ⬝ᵥ cl x k + w ⬝ᵥ cl x k) ^ 2 * GG A x - (u ⬝ᵥ cl x k - w ⬝ᵥ cl x k) ^ 2 * GG A x) / 4 = u ⬝ᵥ cl x k * w ⬝ᵥ cl x k * GG A x -/ ring)
  have J : Integrable fun x => ln u k x * GG A x :=
    ((G2i h u k).add (G0 h).1).mono' (by fun_prop) (.of_forall fun x => by
      --> x : X  ⊢ ‖ln u k x * GG A x‖ ≤ ((fun x => ln u k x ^ 2 * GG A x) + GG A) x
      have := GGp A x
      --> this : 0 < GG A x
      simp only [norm_mul, Real.norm_eq_abs, abs_of_pos this, Pi.add_apply]
      --> ⊢ |ln u k x| * GG A x ≤ ln u k x ^ 2 * GG A x + GG A x
      have : |ln u k x| ≤ ln u k x ^2 + 1 := abs_le.2 ⟨by nlinarith, by nlinarith⟩
      nlinarith)
  have H := ((G0 h).cm (u ⬝ᵥ A⁻¹ *ᵥ w)).add (HI.cm ⟨I, rfl⟩ (-2))
  --> H : HI (fun x => u ⬝ᵥ A⁻¹ *ᵥ w * GG A x + -2 * (ln u k x * ln w k x * GG A x)) (u ⬝ᵥ A⁻¹ *ᵥ w * ov A + -2 * ∫ (x : X), ln u k x * ln w k x * GG A x)
  have := ibp (vv (A⁻¹ *ᵥ w) k) J H.1 (by fun_prop) (.of_forall fun x t =>
    ((lnD u k _ _).mul (GD h _ k _)).eq (by rw [Ainv h]; simp only [ln, clv, if_true]; /-> x : X;  t : ℝ  ⊢ u ⬝ᵥ A⁻¹ *ᵥ w * GG A (x + t • vv (A⁻¹ *ᵥ w) k) + u ⬝ᵥ cl (x + t • vv (A⁻¹ *ᵥ w) k) k * (-2 * w ⬝ᵥ cl (x + t • vv (A⁻¹ *ᵥ w) k) k * GG A (x + t • vv (A⁻¹ *ᵥ w) k)) = u ⬝ᵥ A⁻¹ *ᵥ w * GG A (x + t • vv (A⁻¹ *ᵥ w) k) + -2 * (u ⬝ᵥ cl (x + t • vv (A⁻¹ *ᵥ w) k) k * w ⬝ᵥ cl (x + t • vv (A⁻¹ *ᵥ w) k) k * GG A (x + t • vv (A⁻¹ *ᵥ w) k)) -/ ring))
  --> this : ∫ (x : X), u ⬝ᵥ A⁻¹ *ᵥ w * GG A x + -2 * (ln u k x * ln w k x * GG A x) = 0
  exact ⟨I, by linarith [H.2]⟩

lemma tint {s : ℝ} (h : 0 < s) : ∫ t in Set.Ioi (0:ℝ), 1 / √(1 + t^2 * s)^3 = 1 / √s := by
  rw [integral_Ioi_of_hasDerivAt_of_nonneg' (g := fun t => t / √(1+t^2*s)) (l := 1/√s)]
  --> ⊢ 1 / √s - 0 / √(1 + 0 ^ 2 * s) = 1 / √s
  · simp
  --> ⊢ ∀ x ∈ Set.Ici 0, HasDerivAt (fun t => t / √(1 + t ^ 2 * s)) (1 / √(1 + x ^ 2 * s) ^ 3) x
  · intro t _
    --> t : ℝ;  a✝ : t ∈ Set.Ici 0  ⊢ HasDerivAt (fun t => t / √(1 + t ^ 2 * s)) (1 / √(1 + t ^ 2 * s) ^ 3) t
    have p : 0 < 1 + t^2*s := by positivity
    have q := sqrt_pos.2 p
    --> q : 0 < √(1 + t ^ 2 * s)
    refine ((hasDerivAt_id' t).fun_div ((((hasDerivAt_pow 2 t).mul_const s).const_add 1).sqrt p.ne') q.ne').congr_deriv ?_
    --> ⊢ (1 * √(1 + t ^ 2 * s) - t * (↑2 * t ^ (2 - 1) * s / (2 * √(1 + t ^ 2 * s)))) / √(1 + t ^ 2 * s) ^ 2 = 1 / √(1 + t ^ 2 * s) ^ 3
    have := sq_sqrt p.le
    --> this : √(1 + t ^ 2 * s) ^ 2 = 1 + t ^ 2 * s
    generalize √(1+t^2*s) = y at *
    --> y : ℝ;  q : 0 < y;  this : y ^ 2 = 1 + t ^ 2 * s
    --> ⊢ (1 * y - t * (↑2 * t ^ (2 - 1) * s / (2 * y))) / y ^ 2 = 1 / y ^ 3
    field_simp; norm_num; /-> ⊢ y ^ 2 * 2 - t * 2 * t * s = 2 -/ linarith
  --> ⊢ ∀ x ∈ Set.Ioi 0, 0 ≤ 1 / √(1 + x ^ 2 * s) ^ 3
  · intros; /-> a✝ : x✝ ∈ Set.Ioi 0  ⊢ 0 ≤ 1 / √(1 + x✝ ^ 2 * s) ^ 3 -/ positivity
  --> ⊢ Tendsto (fun t => t / √(1 + t ^ 2 * s)) atTop (𝓝 (1 / √s))
  · have := (((tendsto_inv_atTop_zero.pow 2).add_const s).sqrt).inv₀ (by positivity)
    --> this : Tendsto (fun x => (√(x⁻¹ ^ 2 + s))⁻¹) atTop (𝓝 (√(0 ^ 2 + s))⁻¹)
    rw [show (√(0^2+s))⁻¹ = 1/√s by simp] at this
    --> this : Tendsto (fun x => (√(x⁻¹ ^ 2 + s))⁻¹) atTop (𝓝 (1 / √s))
    refine this.congr' ?_
    --> ⊢ (fun x => (√(x⁻¹ ^ 2 + s))⁻¹) =ᶠ[atTop] fun t => t / √(1 + t ^ 2 * s)
    filter_upwards [eventually_gt_atTop 0] with t p
    --> t : ℝ;  p : 0 < t  ⊢ (√(t⁻¹ ^ 2 + s))⁻¹ = t / √(1 + t ^ 2 * s)
    rw [show t⁻¹^2+s = (1+t^2*s)/t^2 by field_simp, sqrt_div (by positivity), sqrt_sq p.le, inv_div]
lemma GC {A : Mat} (h : A.PosDef) {i j : Fin 5} (n : i ≠ j) :
    HI (fun x => ‖x i - x j‖⁻¹ * GG A x) (2 / √π / √(A⁻¹ i i - A⁻¹ i j - A⁻¹ j i + A⁻¹ j j) * ov A) := by
  let w : Fin 5 → ℝ := Pi.single i 1 - Pi.single j 1
  have e : A⁻¹ i i - A⁻¹ i j - A⁻¹ j i + A⁻¹ j j = w ⬝ᵥ A⁻¹ *ᵥ w := by simp [w, mulVec_sub]; /-> ⊢ A⁻¹ i i - A⁻¹ i j - A⁻¹ j i + A⁻¹ j j = A⁻¹ i i - A⁻¹ j i - (A⁻¹ i j - A⁻¹ j j) -/ ring
  have sp : 0 < w ⬝ᵥ A⁻¹ *ᵥ w := h.inv.dotProduct_mulVec_pos (x := w) (fun e => by simpa [w, n] using congrFun e i)
  rw [e]
  --> ⊢ HI (fun x => ‖x i - x j‖⁻¹ * GG A x) (2 / √π / √(w ⬝ᵥ A⁻¹ *ᵥ w) * ov A)
  have T (t : ℝ) : HI (fun x => exp (-‖x i - x j‖^2 * t^2) * GG A x) (1 / √(1 + t^2 * (w ⬝ᵥ A⁻¹ *ᵥ w))^3 * ov A) := by
    refine (G0 (A := A + vecMulVec (t • w) (t • w)) (h.add_posSemidef (posSemidef_vecMulVec_self_star (t • w)))).eq (fun x => ?_) ?_
    --> x : X  ⊢ GG (A + vecMulVec (t • w) (t • w)) x = rexp (-‖x i - x j‖ ^ 2 * t ^ 2) * GG A x
    · rw [GGa, mul_comm, GG, nsq, QF]; congr 2
      --> ⊢ -∑ k, cl x k ⬝ᵥ vecMulVec (t • w) (t • w) *ᵥ cl x k = (-∑ k, (x i - x j).ofLp k * (x i - x j).ofLp k) * t ^ 2
      simp only [vecMulVec_mulVec]
      --> ⊢ -∑ x_1, cl x x_1 ⬝ᵥ MulOpposite.op (t • w ⬝ᵥ cl x x_1) • t • w = (-∑ x_1, (x i - x j).ofLp x_1 * (x i - x j).ofLp x_1) * t ^ 2
      simp [w, cl, Fin.sum_univ_three]; ring
    --> ⊢ ov (A + vecMulVec (t • w) (t • w)) = 1 / √(1 + t ^ 2 * w ⬝ᵥ A⁻¹ *ᵥ w) ^ 3 * ov A
    · have : (A + vecMulVec (t • w) (t • w)).det = A.det * (1 + t^2 * (w ⬝ᵥ A⁻¹ *ᵥ w)) := by
        rw [vecMulVec_eq Unit, det_add_replicateCol_mul_replicateRow h.det_pos.ne'.isUnit, det_unique (n := Unit), Matrix.mul_assoc, ← replicateCol_mulVec]
        --> ⊢ det A * (1 + replicateRow Unit (t • w) * replicateCol Unit (A⁻¹ *ᵥ t • w)) default default = det A * (1 + t ^ 2 * w ⬝ᵥ A⁻¹ *ᵥ w)
        simp only [Matrix.add_apply, one_apply_eq, replicateRow_mul_replicateCol_apply, mulVec_smul, smul_dotProduct, dotProduct_smul, smul_eq_mul]; /-> ⊢ det A * (1 + t * (t * w ⬝ᵥ A⁻¹ *ᵥ w)) = det A * (1 + t ^ 2 * w ⬝ᵥ A⁻¹ *ᵥ w) -/ ring
      rw [ov, ov, this, sqrt_mul h.det_pos.le]; /-> ⊢ K0 / (√(det A) * √(1 + t ^ 2 * w ⬝ᵥ A⁻¹ *ᵥ w)) ^ 3 = … * (K0 / √(det A) ^ 3) -/ ring
  have op := ovp h
  --> op : 0 < ov A
  have I : Integrable (fun p : ℝ × X => exp (-‖p.2 i - p.2 j‖^2 * p.1^2) * GG A p.2) ((volume.restrict (Set.Ioi 0)).prod volume) := by
    rw [integrable_prod_iff (Continuous.aestronglyMeasurable (by fun_prop))]
    --> ⊢ (∀ᵐ (x : ℝ) ∂volume.restrict (Set.Ioi 0), Integrable (fun y => rexp (-‖(x, y).2 i - (x, y).2 j‖ ^ 2 * (x, y).1 ^ 2) * GG A (x, y).2) volume) ∧ Integrable (fun x => ∫ (y : X), ‖rexp (-‖(x, y).2 i - (x, y).2 j‖ ^ 2 * (x, y).1 ^ 2) * GG A (x, y).2‖) (volume.restrict (Set.Ioi 0))
    refine ⟨.of_forall fun t => (T t).1, ?_⟩
    --> ⊢ Integrable (fun x => ∫ (y : X), ‖rexp (-‖(x, y).2 i - (x, y).2 j‖ ^ 2 * (x, y).1 ^ 2) * GG A (x, y).2‖) (volume.restrict (Set.Ioi 0))
    simp only [norm_mul, norm_of_nonneg (exp_pos _).le, norm_of_nonneg (GGp _ _).le, (T _).2]
    --> ⊢ Integrable (fun x => 1 / √(1 + x ^ 2 * w ⬝ᵥ A⁻¹ *ᵥ w) ^ 3 * ov A) (volume.restrict (Set.Ioi 0))
    exact (Integrable.of_integral_ne_zero (by rw [tint sp]; positivity)).mul_const _
  have S := integral_integral_swap (f := fun (t:ℝ) (x:X) => exp (-‖x i - x j‖^2 * t^2) * GG A x) I
  --> S : ∫ (x : ℝ) in Set.Ioi 0, ∫ (y : X), rexp (-‖y i - y j‖ ^ 2 * x ^ 2) * GG A y ∂volume ∂volume = ∫ (y : X), ∫ (x : ℝ) in Set.Ioi 0, rexp (-‖y i - y j‖ ^ 2 * x ^ 2) * GG A y ∂volume ∂volume
  simp only [(T _).2] at S
  --> S : ∫ (x : ℝ) in Set.Ioi 0, 1 / √(1 + x ^ 2 * w ⬝ᵥ A⁻¹ *ᵥ w) ^ 3 * ov A ∂volume = …
  refine (HI.cm ⟨I.integral_prod_right, S.symm⟩ (2/√π)).eq (fun x => ?_) ?_
  --> x : X
  --> ⊢ 2 / √π * ∫ (x_1 : ℝ) in Set.Ioi 0, rexp (-‖(x_1, x).2 i - (x_1, x).2 j‖ ^ 2 * (x_1, x).1 ^ 2) * GG A (x_1, x).2 = ‖x i - x j‖⁻¹ * GG A x
  · simp only [integral_mul_const, integral_gaussian_Ioi, sqrt_div pi_pos.le, sqrt_sq (norm_nonneg _)]
    --> ⊢ 2 / √π * (√π / ‖x i - x j‖ / 2 * GG A x) = ‖x i - x j‖⁻¹ * GG A x
    field_simp
  --> ⊢ 2 / √π * ∫ (x : ℝ) in Set.Ioi 0, 1 / √(1 + x ^ 2 * w ⬝ᵥ A⁻¹ *ᵥ w) ^ 3 * ov A ∂volume = 2 / √π / √(w ⬝ᵥ A⁻¹ *ᵥ w) * ov A
  · rw [integral_mul_const, tint sp]; /-> ⊢ 2 / √π * (1 / √(w ⬝ᵥ A⁻¹ *ᵥ w) * ov A) = 2 / √π / √(w ⬝ᵥ A⁻¹ *ᵥ w) * ov A -/ ring

def ms : Fin 5 → ℝ := ![1,1,1,5,5]
def ch : Fin 5 → ℝ := ![-1,-1,-1,1,1]
def VV (x : X) := ∑ i, ∑ j ∈ Iio i, ch i * ch j * ‖x i - x j‖⁻¹
lemma en (f) : particles.energy f = ∫ x, (kinetic ms f x + VV x * f x^2) := by
  simp [Particles.energy, particles, moving, nuclearRepulsion, VV, ms, ch, div_eq_mul_inv]
lemma alw (f) : particles.Allowed f := fun i j a b =>
  absurd b ((by decide : ∀ i j : Fin 5, i ≠ j → ![0,1,2,3,4] i ≠ ![0,1,2,3,4] j) i j a)
lemma intc {f : X → ℝ} (c : Continuous f) (s : HasCompactSupport f) {i j : Fin 5} (n : i ≠ j) :
    Integrable fun x => ‖x i - x j‖⁻¹ * f x := by
  have d : Continuous fun x => f x * (GG 1 x)⁻¹ := c.mul ((GGc 1).inv₀ fun x => (GGp _ _).ne')
  obtain ⟨C, h⟩ := d.bounded_above_of_compact_support s.mul_right
  --> C : ℝ;  h : ∀ (x : X), ‖f x * (GG 1 x)⁻¹‖ ≤ C
  exact ((GC PosDef.one n).1.mul_bdd d.aestronglyMeasurable (.of_forall h)).congr (.of_forall fun x => by
    --> x : X  ⊢ (fun x => ‖x i - x j‖⁻¹ * GG 1 x * (f x * (GG 1 x)⁻¹)) x = (fun x => ‖x i - x j‖⁻¹ * f x) x
    have := GGp 1 x; dsimp only; /-> this : 0 < GG 1 x  ⊢ ‖x i - x j‖⁻¹ * GG 1 x * (f x * (GG 1 x)⁻¹) = ‖x i - x j‖⁻¹ * f x -/ field_simp)

lemma cutoff {f : X → ℝ} (d : ContDiff ℝ (⊤:ℕ∞) f) (a : Integrable fun x => f x^2)
    (b : ∀ i k, Integrable fun x => fderiv ℝ f x (ee i k)^2) (c : Integrable fun x => VV x * f x^2)
    (E : ℝ) (h : particles.energy f < E * ∫ x, f x^2) (p : E ≤ 0) : ∃ g, particles.IsState g ∧ particles.energy g < E := by
  obtain ⟨χ, χd, χs, χ0⟩ : ∃ χ : X → ℝ, ContDiff ℝ (⊤:ℕ∞) χ ∧ HasCompactSupport χ ∧ χ 0 = 1 := by
    let B : ContDiffBump (0:X) := ⟨1, 2, one_pos, one_lt_two⟩
    exact ⟨B, B.contDiff, B.hasCompactSupport, B.one_of_mem_closedBall (by simp [B])⟩
  let P (F : ℝ → X → ℝ) := ∃ v : ℝ → ℝ, Continuous v ∧ ∀ t, HI (F t) (v t)
  have P1 {u w : X → ℝ} (uc : Continuous u) (us : HasCompactSupport u) (wi : Integrable w) : P fun t x => u (t • x) * w x := by
    obtain ⟨C, h⟩ := uc.bounded_above_of_compact_support us
    --> C : ℝ;  h : ∀ (x : X), ‖u x‖ ≤ C
    have I (t:ℝ) : Integrable fun x => u (t • x) * w x := wi.bdd_mul (by fun_prop) (.of_forall fun x => h _)
    exact ⟨_, continuous_of_dominated (fun t => (I t).1) (fun t => .of_forall fun x => by rw [norm_mul]; gcongr; /-> t : ℝ;  x : X  ⊢ ‖u (t • x)‖ ≤ C -/ exact h _)
      (wi.norm.const_mul C) (.of_forall fun x => by fun_prop), fun t => ⟨I t, rfl⟩⟩
  let g (t : ℝ) (x : X) := χ (t • x) * f x
  have gd (t) : ContDiff ℝ (⊤:ℕ∞) (g t) := by fun_prop
  have cc := χd.continuous
  --> cc : Continuous χ
  have PK (i k) : P fun t x => fderiv ℝ (g t) x (ee i k)^2 := by
    have dc := fdc χd (ee i k)
    --> dc : Continuous fun x => (fderiv ℝ χ x) (ee i k)
    obtain ⟨u, uc, hu⟩ := P1 (cc.mul cc) χs.mul_right (b i k)
    --> u : ℝ → ℝ;  uc : Continuous u
    --> hu : ∀ (t : ℝ), HI ((fun t x => (χ * χ) (t • x) * (fderiv ℝ f x) (ee i k) ^ 2) t) (u t)
    obtain ⟨v, vc, hv⟩ := P1 (cc.mul dc) χs.mul_right (((memLp_two_iff_integrable_sq d.continuous.aestronglyMeasurable).2 a).integrable_mul ((memLp_two_iff_integrable_sq (fdc d _).aestronglyMeasurable).2 (b i k)))
    --> v : ℝ → ℝ;  vc : Continuous v
    --> hv : ∀ (t : ℝ), HI ((fun t x => (χ * fun x => (fderiv ℝ χ x) (ee i k)) (t • x) * (f * fun x => (fderiv ℝ f x) (ee i k)) x) t) (v t)
    obtain ⟨w, wc, hw⟩ := P1 (dc.mul dc) (χs.fderiv_apply ℝ _).mul_right a
    --> w : ℝ → ℝ;  wc : Continuous w
    --> hw : ∀ (t : ℝ), HI ((fun t x => ((fun x => (fderiv ℝ χ x) (ee i k)) * fun x => (fderiv ℝ χ x) (ee i k)) (t • x) * f x ^ 2) t) (w t)
    refine ⟨fun t => u t + 2*t*v t + t^2*w t, by fun_prop, fun t => (((hu t).add ((hv t).cm _)).add ((hw t).cm _)).eq (fun x => ?_) rfl⟩
    --> t : ℝ;  x : X
    --> ⊢ (fun t x => (χ * χ) (t • x) * (fderiv ℝ f x) (ee i k) ^ 2) t x + 2 * t * (fun t x => (χ * fun x => (fderiv ℝ χ x) (ee i k)) (t • x) * (f * fun x => (fderiv ℝ f x) (ee i k)) x) t x + t ^ 2 * (fun t x => ((fun x => (fderiv ℝ χ x) (ee i k)) * fun x => (fderiv ℝ χ x) (ee i k)) (t • x) * f x ^ 2) t x = (fun t x => (fderiv ℝ (g t) x) (ee i k) ^ 2) t x
    have : LD (ee i k) (fun x => χ (t • x)) (t * fderiv ℝ χ (t • x) (ee i k)) x := by
      simpa [LD, smul_comm t] using LD.fd χd (t • ee i k) (t • x)
    dsimp only [Pi.mul_apply]
    --> ⊢ χ (t • x) * χ (t • x) * (fderiv ℝ f x) (ee i k) ^ 2 + 2 * t * (χ (t • x) * (fderiv ℝ χ (t • x)) (ee i k) * (f x * (fderiv ℝ f x) (ee i k))) + t ^ 2 * ((fderiv ℝ χ (t • x)) (ee i k) * (fderiv ℝ χ (t • x)) (ee i k) * f x ^ 2) = (fderiv ℝ (g t) x) (ee i k) ^ 2
    rw [(this.mul (LD.fd d _ x)).fe (gd t)]; /-> ⊢ … = (t * (fderiv ℝ χ (t • x)) (ee i k) * f x + χ (t • x) * (fderiv ℝ f x) (ee i k)) ^ 2 -/ ring
  choose K Kc hK using PK
  --> K : Fin 5 → Fin 3 → ℝ → ℝ;  Kc : ∀ (i : Fin 5) (k : Fin 3), Continuous (K i k)
  --> hK : ∀ (i : Fin 5) (k : Fin 3) (t : ℝ), HI ((fun t x => (fderiv ℝ (g t) x) (ee i k) ^ 2) t) (K i k t)
  obtain ⟨u, uc, hu⟩ := P1 (cc.mul cc) χs.mul_right a
  --> u : ℝ → ℝ;  uc : Continuous u;  hu : ∀ (t : ℝ), HI ((fun t x => (χ * χ) (t • x) * f x ^ 2) t) (u t)
  obtain ⟨v, vc, hv⟩ := P1 (cc.mul cc) χs.mul_right c
  --> v : ℝ → ℝ;  vc : Continuous v
  --> hv : ∀ (t : ℝ), HI ((fun t x => (χ * χ) (t • x) * (VV x * f x ^ 2)) t) (v t)
  have e1 (t) : ∫ x, g t x^2 = u t := ((hu t).eq (fun x => by simp [g]; ring) rfl).2
  have e2 (t) : particles.energy (g t) = ∑ i, ∑ k, (2*ms i)⁻¹ * K i k t + v t := by
    rw [en]
    --> ⊢ ∫ (x : Fin 5 → Space), kinetic ms (g t) x + VV x * g t x ^ 2 = ∑ i, ∑ k, (2 * ms i)⁻¹ * K i k t + v t
    refine (((HI.sum _ fun i _ => HI.sum _ fun k _ => (hK i k t).cm _).add (hv t)).eq (fun x => ?_) rfl).2
    --> x : X
    --> ⊢ ∑ i, ∑ i_1, (2 * ms i)⁻¹ * (fun t x => (fderiv ℝ (g t) x) (ee i i_1) ^ 2) t x + (fun t x => (χ * χ) (t • x) * (VV x * f x ^ 2)) t x = …
    congr 1
    --> ⊢ ∑ i, ∑ i_1, (2 * ms i)⁻¹ * (fun t x => (fderiv ℝ (g t) x) (ee i i_1) ^ 2) t x = kinetic ms (g t) x
    · simp only [kinetic, ee, div_eq_inv_mul]
    --> ⊢ (fun t x => (χ * χ) (t • x) * (VV x * f x ^ 2)) t x = VV x * g t x ^ 2
    · simp [g]; /-> ⊢ χ (t • x) * χ (t • x) * (VV x * f x ^ 2) = VV x * (χ (t • x) * f x) ^ 2 -/ ring
  have g0 : g 0 = f := by simp [g, χ0]
  have : ∀ᶠ t in 𝓝 0, particles.energy (g t) < E * u t :=
    ContinuousAt.eventually_lt (by simp only [e2]; exact Continuous.continuousAt (by fun_prop)) (by fun_prop) (by rwa [← e1, g0])
  obtain ⟨t, tp, ht⟩ := this.exists_gt
  --> t : ℝ;  tp : 0 < t;  ht : particles.energy (g t) < E * u t
  have up : 0 < u t := by
    rw [← e1] at ht ⊢
    --> ht : particles.energy (g t) < E * ∫ (x : X), g t x ^ 2  ⊢ 0 < ∫ (x : X), g t x ^ 2
    refine (integral_nonneg fun x => sq_nonneg _).lt_of_ne fun z => ?_
    --> z : 0 = ∫ (x : X), g t x ^ 2  ⊢ False
    have := (integral_eq_zero_iff_of_nonneg (fun x => sq_nonneg (g t x)) ((hu t).eq (fun x => by simp [g]; ring) rfl).1).1 z.symm
    --> this : (fun x => g t x ^ 2) =ᵐ[volume] 0
    have := (((gd t).continuous.pow 2).ae_eq_iff_eq volume continuous_const).1 this
    --> this : g t ^ 2 = fun x => Real.zero✝
    have : g t = fun _ => 0 := funext fun x => pow_eq_zero_iff two_ne_zero |>.1 (congrFun this x)
    --> this : g t = fun x => 0
    simp [this, en, kinetic] at ht
  have s : ((√(u t))⁻¹)^2 = (u t)⁻¹ := by rw [inv_pow, sq_sqrt up.le]
  generalize (√(u t))⁻¹ = z at s
  --> z : ℝ;  s : z ^ 2 = (u t)⁻¹
  have zd : ContDiff ℝ (⊤:ℕ∞) fun x => z * g t x := contDiff_const.mul (gd t)
  refine ⟨fun x => z * g t x, ⟨zd, ((χs.comp_smul tp.ne').mul_right).mul_left, alw _, ?_⟩, ?_⟩
  --> ⊢ ∫ (x : Fin 5 → Space), (fun x => z * g t x) x ^ 2 = 1
  · simp only [mul_pow z, integral_const_mul, e1, s]; /-> ⊢ (u t)⁻¹ * u t = 1 -/ field_simp
  --> ⊢ (particles.energy fun x => z * g t x) < E
  · have : particles.energy (fun x => z * g t x) = z^2 * particles.energy (g t) := by
      rw [en, en, ← integral_const_mul]; congr 1; ext x
      --> x : Fin 5 → Space
      --> ⊢ kinetic ms (fun x => z * g t x) x + VV x * (z * g t x) ^ 2 = z ^ 2 * (kinetic ms (g t) x + VV x * g t x ^ 2)
      simp only [kinetic, ((LD.fd (gd t) _ x).cm z).fe zd, mul_pow z, mul_div_assoc, ← Finset.mul_sum]; /-> ⊢ z ^ 2 * ∑ i, ∑ i_1, (fderiv ℝ (g t) x) (Pi.single i (EuclideanSpace.single i_1 1)) ^ 2 / (2 * ms i) + VV x * (z ^ 2 * g t x ^ 2) = z ^ 2 * (∑ i, ∑ k, (fderiv ℝ (g t) x) (Pi.single i (EuclideanSpace.single k 1)) ^ 2 / (2 * ms i) + VV x * g t x ^ 2) -/ ring
    rw [this, s, inv_mul_lt_iff₀ up]; /-> ⊢ particles.energy (g t) < u t * E -/ linarith

def hel (A B C : Mat) (E : ℝ) := ∑ i, 3 / ms i * (A i ⬝ᵥ C *ᵥ B i) +
  ∑ i, ∑ j ∈ Iio i, ch i * ch j * (2 / √π / √(C i i - C i j - C j i + C j j)) - E
lemma upper (n : ℕ) (A : ℕ → Mat) (c : ℕ → ℝ) (E : ℝ) (p : E ≤ 0) (hA : ∀ a < n, (A a).PosDef)
    (h : ∑ a ∈ range n, ∑ b ∈ range n, c a * c b * (hel (A a) (A b) (A a + A b)⁻¹ E / √(A a + A b).det^3) < 0) :
    ∃ g, particles.IsState g ∧ particles.energy g < E := by
  let f (x : X) := ∑ a ∈ range n, c a * GG (A a) x
  have d : ContDiff ℝ (⊤:ℕ∞) f := by fun_prop
  have D (i k x) : fderiv ℝ f x (ee i k) = ∑ a ∈ range n, c a * (-2 * ln (A a i) k x * GG (A a) x) := by
    refine LD.fe (HasDerivAt.fun_sum fun a m => ?_) d
    --> a : ℕ;  m : a ∈ range n
    --> ⊢ HasDerivAt (fun t => c a * GG (A a) (x + t • ee i k)) (c a * (-2 * ln (A a i) k x * GG (A a) x)) 0
    have q := hA a (mem_range.1 m)
    --> q : PosDef (A a)
    have e : ee i k = vv (Pi.single i 1) k := by
      ext j l; change _ = cl _ l j; rw [clv, ee_app]; /-> j : Fin 5;  l : Fin 3  ⊢ (if l = k then if j = i then 1 else 0 else 0) = (if l = k then Pi.single i 1 else 0) j -/ split_ifs <;> simp [*]
    have e2 : A a *ᵥ Pi.single i 1 = A a i := by ext j; /-> j : Fin 5  ⊢ (A a *ᵥ Pi.single i 1) j = A a i j -/ simpa using q.1.apply i j
    rw [e, ← e2]; /-> ⊢ HasDerivAt (fun t => c a * GG (A a) (x + t • vv (Pi.single i 1) k)) (c a * (-2 * ln (A a *ᵥ Pi.single i 1) k x * GG (A a) x)) 0 -/ exact (GD q _ k x).cm _
  have S {W : X → ℝ} {u : ℕ → X → ℝ} {v : ℕ → ℕ → ℝ} (k : ∀ a b, (A a + A b).PosDef → HI (fun x => W x * (u a x * u b x)) (v a b)) :
      HI (fun x => W x * (∑ a ∈ range n, c a * u a x)^2) (∑ a ∈ range n, ∑ b ∈ range n, c a * c b * v a b) :=
    (HI.sum _ fun a m => HI.sum _ fun b l => (k a b ((hA a (mem_range.1 m)).add (hA b (mem_range.1 l)))).cm _).eq (fun x => by
      --> W : X → ℝ;  u : ℕ → X → ℝ;  v : ℕ → ℕ → ℝ
      --> k : ∀ (a b : ℕ), PosDef (A a + A b) → HI (fun x => W x * (u a x * u b x)) (v a b);  x : X
      --> ⊢ ∑ i ∈ range n, ∑ i_1 ∈ range n, c i * c i_1 * (W x * (u i x * u i_1 x)) = W x * (∑ a ∈ range n, c a * u a x) ^ 2
      rw [sq, sum_mul_sum]; simp only [Finset.mul_sum]; exact sum_congr rfl fun _ _ => sum_congr rfl fun _ _ => by ring) rfl
  have N := S (W := fun _ => 1) (u := fun a => GG (A a)) fun a b q => (G0 q).eq (by simp [GGa]) rfl
  --> N : HI (fun x => 1 * (∑ a ∈ range n, c a * GG (A a) x) ^ 2) (∑ a ∈ range n, ∑ b ∈ range n, c a * c b * ov (A a + A b))
  have V := S (W := VV) (u := fun a => GG (A a)) fun a b q =>
    (HI.sum univ fun i _ => HI.sum (Iio i) fun j m => (GC q (mem_Iio.1 m).ne').cm (ch i * ch j)).eq (by simp only [VV, GGa, Finset.sum_mul, mul_assoc, implies_true]) rfl
  --> V : HI (fun x => VV x * (∑ a ∈ range n, c a * GG (A a) x) ^ 2) (∑ a ∈ range n, ∑ b ∈ range n, c a * c b * ∑ i, ∑ i_1 < i, ch i * ch i_1 * (2 / √π / √((A a + A b)⁻¹ i i - (A a + A b)⁻¹ i i_1 - (A a + A b)⁻¹ i_1 i + (A a + A b)⁻¹ i_1 i_1) * ov (A a + A b)))
  have K (i k) := S (W := fun _ => 1) (u := fun a x => -2 * ln (A a i) k x * GG (A a) x) fun a b q =>
    ((G2 q (A a i) (A b i) k).cm 4).eq (fun x => by rw [GGa]; ring) rfl
  --> K : ∀ (i : Fin 5) (k : Fin 3), HI (fun x => 1 * (∑ a ∈ range n, c a * (-2 * ln (A a i) k x * GG (A a) x)) ^ 2) (∑ a ∈ range n, ∑ b ∈ range n, c a * c b * (4 * (A a i ⬝ᵥ (A a + A b)⁻¹ *ᵥ A b i / 2 * ov (A a + A b))))
  simp only [one_mul, ← D] at N K
  --> N : HI (fun x => (∑ a ∈ range n, c a * GG (A a) x) ^ 2) (∑ a ∈ range n, ∑ b ∈ range n, c a * c b * ov (A a + A b))
  --> K : ∀ (i : Fin 5) (k : Fin 3), HI (fun x => (fderiv ℝ f x) (ee i k) ^ 2) …
  refine cutoff d N.1 (fun i k => (K i k).1) V.1 E ?_ p
  --> ⊢ particles.energy f < E * ∫ (x : X), f x ^ 2
  have T := (HI.sum univ fun i _ => HI.sum univ fun k _ => (K i k).cm (2*ms i)⁻¹).add V
  rw [en, (T.eq (g := fun x => kinetic ms f x + VV x * f x^2) (fun x => by simp only [kinetic, ee, div_eq_inv_mul, f]) rfl).2, N.2, ← sub_neg]
  --> ⊢ ∑ i, ∑ i_1, (2 * ms i)⁻¹ * ∑ a ∈ range n, ∑ b ∈ range n, c a * c b * (4 * (A a i ⬝ᵥ (A a + A b)⁻¹ *ᵥ A b i / 2 * ov (A a + A b))) + ∑ a ∈ range n, ∑ b ∈ range n, c a * c b * ∑ i, ∑ i_1 < i, ch i * ch i_1 * (2 / √π / √((A a + A b)⁻¹ i i - (A a + A b)⁻¹ i i_1 - (A a + A b)⁻¹ i_1 i + (A a + A b)⁻¹ i_1 i_1) * ov (A a + A b)) - E * ∑ a ∈ range n, ∑ b ∈ range n, c a * c b * ov (A a + A b) < 0
  refine lt_of_eq_of_lt ?_ (mul_neg_of_pos_of_neg K0p h)
  --> ⊢ … = K0 * ∑ a ∈ range n, ∑ b ∈ range n, c a * c b * (hel (A a) (A b) (A a + A b)⁻¹ E / √(det (A a + A b)) ^ 3)
  simp only [Fin.sum_univ_three, Fin.sum_univ_five, Finset.mul_sum (range n), ← sum_add_distrib (s := range n), ← sum_sub_distrib (s := range n)]
  refine sum_congr rfl fun a _ => sum_congr rfl fun b _ => ?_
  --> a : ℕ;  x✝¹ : a ∈ range n;  b : ℕ;  x✝ : b ∈ range n  ⊢ (long)
  simp only [hel, ← mul_assoc _ _ (ov _), ← Finset.sum_mul, Fin.sum_univ_five]
  unfold ov; ring
end Sol
end
noncomputable section
namespace Sol
open Finset Real Matrix Numerics
def fi (n : ℕ) : Fin 5 := ⟨n % 5, by omega⟩
def dd (e : ℕ) (x : X) : Space := x (fi (pa e)) - x (fi (pb e))
def r (e : ℕ) (x : X) := ‖dd e x‖
def z (e : ℕ) (x : X) := (kap e * r e x - 1) / (kap e * r e x + 1)
def w (u : ℕ) (x : X) := if u < 10 then (r (u%10) x)⁻¹ else kap (u%10) * (1 - z (u%10) x) / 2
def vf (u : ℕ) (k : Fin 3) (x : X) := dd (u%10) x k * w u x
def dt (u v : ℕ) (x : X) := ∑ k, vf u k x * vf v k x
def KP := ∀ e < 10, 0 < kap e
def Gd (x : X) := ∀ e < 10, 0 < r e x
lemma m10 (u : ℕ) : u % 10 < 10 := by omega
lemma pab : ∀ e < 10, fi (pa e) ≠ fi (pb e) ∧ pa e < 5 ∧ pb e < 5 := by decide
lemma r0 (e x) : 0 ≤ r e x := norm_nonneg _
def Mon (n : ℕ) (f : ℕ → ℝ) : ℕ →*₀ ℝ where
  toFun m := if m = 0 then 0 else ∏ e ∈ range n, f e ^ m.factorization (pr e)
  map_zero' := by simp
  map_one' := by simp
  map_mul' a b := by
    --> ⊢ (if a * b = 0 then 0 else ∏ e ∈ range n, f e ^ (a * b).factorization (pr e)) = (if a = 0 then 0 else ∏ e ∈ range n, f e ^ a.factorization (pr e)) * if b = 0 then 0 else ∏ e ∈ range n, f e ^ b.factorization (pr e)
    by_cases h : a = 0
    --> h : a = 0
    · simp [h]
    --> h : ¬a = 0
    by_cases k : b = 0
    --> k : b = 0
    · simp [k]
    --> k : ¬b = 0
    simp [h, k, Nat.factorization_mul, pow_add, prod_mul_distrib]
lemma Mon_def (n f m) : Mon n f m = if m = 0 then 0 else ∏ e ∈ range n, f e ^ m.factorization (pr e) := rfl
lemma Mon_pr {n f e} (h : e < n) (k : n ≤ 20) : Mon n f (pr e) = f e := by
  have P : ∀ e < 20, (pr e).Prime ∧ ∀ b < 20, b ≠ e → pr e ≠ pr b := by decide +kernel
  obtain ⟨p, q⟩ := P e (by omega)
  --> p : Nat.Prime (pr e);  q : ∀ b < 20, b ≠ e → pr e ≠ pr b
  rw [Mon_def, if_neg p.ne_zero, p.factorization, prod_eq_single_of_mem e (mem_range.2 h)]
  --> ⊢ f e ^ (fun₀ | pr e => 1) (pr e) = f e
  · simp
  --> ⊢ ∀ b ∈ range n, b ≠ e → f b ^ (fun₀ | pr e => 1) (pr b) = 1
  · intro b m n; /-> h : e < n✝;  k : n✝ ≤ 20;  b : ℕ;  m : b ∈ range n✝;  n : b ≠ e -/ simp [q b (by have := mem_range.1 m; omega) n]
def Z (x : X) := Mon 10 fun e => z e x
def Y (x : X) := Mon 20 fun e => if e < 10 then (r e x)⁻¹ else r (e-10) x
lemma Zp (x) {e} (h : e < 10) : Z x (pr e) = z e x := Mon_pr h (by omega)
lemma Yi (x) {e} (h : e < 10) : Y x (pr e) = (r e x)⁻¹ := by rw [Y, Mon_pr (by omega) le_rfl, if_pos h]
lemma Yr (x) {e} (h : e < 10) : Y x (pr (10+e)) = r e x := by rw [Y, Mon_pr (by omega) le_rfl]; /-> ⊢ (if 10 + e < 10 then (r (10 + e) x)⁻¹ else r (10 + e - 10) x) = r e x -/ simp
lemma Y0 (x g) : 0 ≤ Y x g := by
  rw [Y, Mon_def]; unfold r; split_ifs
  --> h✝ : g = 0  ⊢ 0 ≤ 0
  · rfl
  --> h✝ : ¬g = 0
  --> ⊢ 0 ≤ ∏ e ∈ range 20, (if e < 10 then ‖dd e x‖⁻¹ else ‖dd (e - 10) x‖) ^ g.factorization (pr e)
  exact prod_nonneg fun _ _ => by split_ifs <;> positivity
lemma den (K : KP) {e} (h : e < 10) (x) : 0 < kap e * r e x + 1 := by
  have := K e h; have := r0 e x; /-> this✝ : 0 < kap e;  this : 0 ≤ r e x -/ positivity
lemma zb (K : KP) {e} (h : e < 10) (x) : |z e x| ≤ 1 := by
  have := mul_nonneg (K e h).le (r0 e x)
  --> this : 0 ≤ kap e * r e x
  rw [z, abs_le, le_div_iff₀ (den K h x), div_le_one (den K h x)]; /-> ⊢ -1 * (kap e * r e x + 1) ≤ kap e * r e x - 1 ∧ kap e * r e x - 1 ≤ kap e * r e x + 1 -/ constructor <;> linarith
lemma zrel (K : KP) {e} (h : e < 10) (x) : kap e * r e x * (1 - z e x) = 1 + z e x := by
  have := den K h x; unfold z; field_simp; /-> this : 0 < kap e * r e x + 1  ⊢ kap e * r e x * (kap e * r e x + 1 - (kap e * r e x - 1)) = kap e * r e x + 1 + (kap e * r e x - 1) -/ ring
lemma Zb (K : KP) (x m) : |Z x m| ≤ 1 := by
  rw [Z, Mon_def]; split_ifs
  --> h✝ : m = 0  ⊢ |0| ≤ 1
  · simp
  --> h✝ : ¬m = 0  ⊢ |∏ e ∈ range 10, z e x ^ m.factorization (pr e)| ≤ 1
  rw [abs_prod]; exact prod_le_one (fun _ _ => abs_nonneg _) fun e h => by
    --> e : ℕ;  h : e ∈ range 10  ⊢ |z e x ^ m.factorization (pr e)| ≤ 1
    rw [abs_pow]; /-> ⊢ |z e x| ^ m.factorization (pr e) ≤ 1 -/ exact pow_le_one₀ (abs_nonneg _) (zb K (mem_range.1 h) x)
lemma dtuu (K : KP) (u x) : dt u u x ≤ 1 := by
  have : dt u u x = (r (u%10) x * w u x)^2 := by
    rw [mul_pow, r, nsq]; simp only [dt, vf, Fin.sum_univ_three]; /-> ⊢ (dd (u % 10) x).ofLp 0 * w u x * ((dd (u % 10) x).ofLp 0 * w u x) + (dd (u % 10) x).ofLp 1 * w u x * ((dd (u % 10) x).ofLp 1 * w u x) + (dd (u % 10) x).ofLp 2 * w u x * ((dd (u % 10) x).ofLp 2 * w u x) = ((dd (u % 10) x).ofLp 0 * (dd (u % 10) x).ofLp 0 + (dd (u % 10) x).ofLp 1 * (dd (u % 10) x).ofLp 1 + (dd (u % 10) x).ofLp 2 * (dd (u % 10) x).ofLp 2) * w u x ^ 2 -/ ring
  rw [this, w]; split_ifs
  --> h✝ : u < 10  ⊢ (r (u % 10) x * (r (u % 10) x)⁻¹) ^ 2 ≤ 1
  · by_cases h : r (u%10) x = 0 <;> simp [h]
  --> h✝ : ¬u < 10  ⊢ (r (u % 10) x * (kap (u % 10) * (1 - z (u % 10) x) / 2)) ^ 2 ≤ 1
  · have := zrel K (m10 u) x; have := abs_le.1 (zb K (m10 u) x)
    --> this✝ : kap (u % 10) * r (u % 10) x * (1 - z (u % 10) x) = 1 + z (u % 10) x
    --> this : -1 ≤ z (u % 10) x ∧ z (u % 10) x ≤ 1
    rw [sq_le_one_iff_abs_le_one, abs_le]; /-> ⊢ -1 ≤ r (u % 10) x * … ∧ r (u % 10) x * (kap (u % 10) * (1 - z (u % 10) x) / 2) ≤ 1 -/ constructor <;> linarith
lemma dtb (K : KP) (u v x) : |dt u v x| ≤ 1 := by
  rw [← sq_le_one_iff_abs_le_one]
  --> ⊢ dt u v x ^ 2 ≤ 1
  refine (sum_mul_sq_le_sq_mul_sq _ _ _).trans ?_
  --> ⊢ (∑ i, vf u i x ^ 2) * ∑ i, vf v i x ^ 2 ≤ 1
  simp only [sq]
  --> ⊢ (∑ x_1, vf u x_1 x * vf u x_1 x) * ∑ x_1, vf v x_1 x * vf v x_1 x ≤ 1
  exact mul_le_one₀ (dtuu K u x) (sum_nonneg fun _ _ => mul_self_nonneg _) (dtuu K v x)
lemma vfb (K : KP) (u k x) : |vf u k x| ≤ 1 :=
  abs_le_one_iff_mul_self_le_one.2 ((single_le_sum (fun k _ => mul_self_nonneg (vf u k x)) (mem_univ k)).trans (dtuu K u x))
@[fun_prop] lemma rm (e) : Measurable (r e) := by unfold r dd; /-> ⊢ Measurable fun x => ‖x (fi (pa e)) - x (fi (pb e))‖ -/ fun_prop
@[fun_prop] lemma zm (e) : Measurable (z e) := by unfold z; /-> ⊢ Measurable fun x => (kap e * r e x - 1) / (kap e * r e x + 1) -/ fun_prop
@[fun_prop] lemma wme (u) : Measurable (w u) := by unfold w; /-> ⊢ Measurable fun x => if u < 10 then (r (u % 10) x)⁻¹ else kap (u % 10) * (1 - z (u % 10) x) / 2 -/ split_ifs <;> fun_prop
@[fun_prop] lemma vfm (u k) : Measurable (vf u k) := by unfold vf dd; /-> ⊢ Measurable fun x => (x (fi (pa (u % 10))) - x (fi (pb (u % 10)))).ofLp k * w u x -/ fun_prop
@[fun_prop] lemma Zm (m) : Measurable fun x => Z x m := by simp only [Z, Mon_def]; /-> ⊢ Measurable fun x => if m = 0 then 0 else ∏ e ∈ range 10, z e x ^ m.factorization (pr e) -/ split_ifs <;> fun_prop
lemma sge (p : Fin 5) {e} (h : e < 10) : sg p e = (if fi (pa e) = p then 1 else 0) - (if fi (pb e) = p then 1 else 0) := by
  obtain ⟨_, a, b⟩ := pab e h
  --> left✝ : fi (pa e) ≠ fi (pb e);  a : pa e < 5;  b : pb e < 5
  simp [sg, fi, Fin.ext_iff, Nat.mod_eq_of_lt a, Nat.mod_eq_of_lt b]
lemma dD (p : Fin 5) (k l x) {e} (h : e < 10) : LD (ee p k) (fun x => dd e x l) (if l = k then sg p e else 0) x := by
  refine LD.eq (HasDerivAt.fun_sub (LD.co (ee p k) x (fi (pa e)) l) (LD.co (ee p k) x (fi (pb e)) l)) ?_
  --> ⊢ (ee p k (fi (pa e))).ofLp l - (ee p k (fi (pb e))).ofLp l = if l = k then sg (↑p) e else 0
  rw [sge p h, ee_app, ee_app]; /-> ⊢ ((if l = k then if fi (pa e) = p then 1 else 0 else 0) - if l = k then if fi (pb e) = p then 1 else 0 else 0) = if l = k then (if fi (pa e) = p then 1 else 0) - if fi (pb e) = p then 1 else 0 else 0 -/ by_cases c : l = k <;> simp [c]
lemma vfn {e} (h : e < 10) (k x) : vf e k x = dd e x k * (r e x)⁻¹ := by simp [vf, w, h, Nat.mod_eq_of_lt h]
lemma rD (p : Fin 5) (k) {x e} (G : Gd x) (h : e < 10) : LD (ee p k) (r e) (sg p e * vf e k x) x := by
  have a := LD.sum (s := univ) fun l => (dD p k l x h).mul (dD p k l x h)
  --> a : LD (ee p k) (fun x => ∑ i, (dd e x).ofLp i * (dd e x).ofLp i) (∑ i, ((if i = k then sg (↑p) e else 0) * (dd e x).ofLp i + (dd e x).ofLp i * if i = k then sg (↑p) e else 0)) x
  simp only [← nsq] at a
  --> a : LD (ee p k) (fun x => ‖dd e x‖ ^ 2) (∑ x_1, ((if x_1 = k then sg (↑p) e else 0) * (dd e x).ofLp x_1 + (dd e x).ofLp x_1 * if x_1 = k then sg (↑p) e else 0)) x
  have b := a.comp (hasDerivAt_sqrt (pow_pos (G e h) 2).ne')
  --> b : LD (ee p k) (fun x => √(‖dd e x‖ ^ 2)) (1 / (2 * √(‖dd e x‖ ^ 2)) * ∑ x_1, ((if x_1 = k then sg (↑p) e else 0) * (dd e x).ofLp x_1 + (dd e x).ofLp x_1 * if x_1 = k then sg (↑p) e else 0)) x
  simp only [sqrt_sq (norm_nonneg _)] at b
  --> b : LD (ee p k) (fun x => ‖dd e x‖) (1 / (2 * ‖dd e x‖) * …) x
  refine b.eq ?_
  --> ⊢ 1 / (2 * ‖dd e x‖) * ∑ x_1, ((if x_1 = k then sg (↑p) e else 0) * (dd e x).ofLp x_1 + (dd e x).ofLp x_1 * if x_1 = k then sg (↑p) e else 0) = sg (↑p) e * vf e k x
  simp [sum_add_distrib, vfn h, r]; /-> ⊢ ‖dd e x‖⁻¹ * 2⁻¹ * (sg (↑p) e * (dd e x).ofLp k + (dd e x).ofLp k * sg (↑p) e) = sg (↑p) e * ((dd e x).ofLp k * ‖dd e x‖⁻¹) -/ ring
lemma zD (K : KP) (p : Fin 5) (k) {x e} (G : Gd x) (h : e < 10) : LD (ee p k) (z e) (kap e * (1 - z e x)^2 / 2 * (sg p e * vf e k x)) x := by
  have a := (hasDerivAt_id' (r e x)).const_mul (kap e)
  --> a : HasDerivAt (fun y => kap e * y) (kap e * 1) (r e x)
  have d := den K h x
  --> d : 0 < kap e * r e x + 1
  refine ((rD p k G h).comp ((a.sub_const 1).fun_div (a.add_const 1) d.ne')).eq ?_
  --> ⊢ (kap e * 1 * (kap e * r e x + 1) - (kap e * r e x - 1) * (kap e * 1)) / (kap e * r e x + 1) ^ 2 * (sg (↑p) e * vf e k x) = kap e * (1 - z e x) ^ 2 / 2 * (sg (↑p) e * vf e k x)
  congr 1; unfold z; field_simp; /-> ⊢ kap e * 2 = kap e * (kap e * r e x + 1 - (kap e * r e x - 1)) -/ ring
lemma wD (K : KP) (p : Fin 5) (k u) {x} (G : Gd x) : LD (ee p k) (w u) (-w u x^2 * (sg p (u%10) * vf (u%10) k x)) x := by
  unfold w; split_ifs
  --> h✝ : u < 10
  --> ⊢ LD (ee p k) (fun x => (r (u % 10) x)⁻¹) (-(r (u % 10) x)⁻¹ ^ 2 * (sg (↑p) (u % 10) * vf (u % 10) k x)) x
  · exact ((rD p k G (m10 u)).comp (hasDerivAt_inv (G _ (m10 u)).ne')).eq (by ring)
  --> h✝ : ¬u < 10
  --> ⊢ LD (ee p k) (fun x => kap (u % 10) * (1 - z (u % 10) x) / 2) (-(kap (u % 10) * (1 - z (u % 10) x) / 2) ^ 2 * …) x
  · have := (zD K p k G (m10 u)).comp ((((hasDerivAt_id' _).const_sub 1).const_mul (kap (u%10))).div_const 2)
    --> this : LD (ee p k) (fun x => kap (u % 10) * (1 - z (u % 10) x) / 2) (kap (u % 10) * -1 / 2 * (kap (u % 10) * (1 - z (u % 10) x) ^ 2 / 2 * (sg (↑p) (u % 10) * vf (u % 10) k x))) x
    exact this.eq (by ring)
lemma Zprod (x) (a : ℕ → ℕ) : Z x (∏ f ∈ range 10, pr f ^ a f) = ∏ f ∈ range 10, z f x ^ a f := by
  rw [map_prod]; /-> ⊢ ∏ x_1 ∈ range 10, (Z x) (pr x_1 ^ a x_1) = ∏ f ∈ range 10, z f x ^ a f -/ exact prod_congr rfl fun f m => by rw [map_pow, Zp x (mem_range.1 m)]
def dZ (i e : ℕ) (x : X) := be i e * kap e / 2 * ((1 - z e x)^2 * Z x (bd i e))
lemma ZD (K : KP) (p : Fin 5) (k i) {x} (G : Gd x) : LD (ee p k) (fun x => Z x (bm i)) (∑ e ∈ range 10, sg p e * vf e k x * dZ i e x) x := by
  simp only [dZ, bm, bd, Zprod]
  --> ⊢ LD (ee p k) (fun x => ∏ f ∈ range 10, z f x ^ be i f) (∑ x_1 ∈ range 10, sg (↑p) x_1 * vf x_1 k x * (↑(be i x_1) * kap x_1 / 2 * ((1 - z x_1 x) ^ 2 * ∏ f ∈ range 10, z f x ^ (be i f - if f = x_1 then 1 else 0)))) x
  refine LD.eq (HasDerivAt.fun_finsetProd fun e m => HasDerivAt.fun_pow (zD K p k G (mem_range.1 m)) (be i e)) (sum_congr rfl fun e m => ?_)
  --> e : ℕ;  m : e ∈ range 10
  --> ⊢ (∏ j ∈ (range 10).erase e, z j (x + 0 • ee p k) ^ be i j) • (↑(be i e) * z e (x + 0 • ee p k) ^ (be i e - 1) * (kap e * (1 - z e x) ^ 2 / 2 * (sg (↑p) e * vf e k x))) = sg (↑p) e * vf e k x * (↑(be i e) * kap e / 2 * ((1 - z e x) ^ 2 * ∏ f ∈ range 10, z f x ^ (be i f - if f = e then 1 else 0)))
  rw [← mul_prod_erase _ _ m, prod_congr rfl (f := fun f => z f x ^ (be i f - if f = e then 1 else 0)) (g := fun f => z f x ^ be i f) (fun f m => by simp [ne_of_mem_erase m])]
  --> ⊢ … = sg (↑p) e * vf e k x * (↑(be i e) * kap e / 2 * ((1 - z e x) ^ 2 * (z e x ^ (be i e - if e = e then 1 else 0) * ∏ f ∈ (range 10).erase e, z f x ^ be i f)))
  simp only [zero_smul, add_zero, smul_eq_mul, if_true]; /-> ⊢ (∏ x_1 ∈ (range 10).erase e, z x_1 x ^ be i x_1) * (↑(be i e) * z e x ^ (be i e - 1) * …) = sg (↑p) e * vf e k x * (↑(be i e) * kap e / 2 * ((1 - z e x) ^ 2 * (z e x ^ (be i e - 1) * ∏ x_1 ∈ (range 10).erase e, z x_1 x ^ be i x_1))) -/ ring
def ff (i : ℕ) (k : Fin 3) (x : X) := vf (bu i) k x * Z x (bm i)
def df (i p : ℕ) (k : Fin 3) (x : X) := w (bu i) x * (sg p (bu i % 10) * (1 - vf (bu i) k x * vf (bu i % 10) k x) * Z x (bm i)) +
  vf (bu i) k x * ∑ e ∈ range 10, sg p e * vf e k x * dZ i e x
lemma fD (K : KP) (p : Fin 5) (k i) {x} (G : Gd x) : LD (ee p k) (ff i k) (df i p k x) x := by
  refine (((dD p k k x (m10 (bu i))).mul (wD K p k (bu i) G)).mul (ZD K p k i G)).eq ?_
  --> ⊢ ((if k = k then sg (↑p) (bu i % 10) else 0) * w (bu i) x + (dd (bu i % 10) x).ofLp k * (-w (bu i) x ^ 2 * (sg (↑p) (bu i % 10) * vf (bu i % 10) k x))) * (Z x) (bm i) + (dd (bu i % 10) x).ofLp k * w (bu i) x * ∑ e ∈ range 10, sg (↑p) e * vf e k x * dZ i e x = df i (↑p) k x
  rw [df, if_pos rfl, vf.eq_1 (bu i)]; /-> ⊢ (sg (↑p) (bu i % 10) * w (bu i) x + …) * (Z x) (bm i) + … = w (bu i) x * (sg (↑p) (bu i % 10) * (1 - (dd (bu i % 10) x).ofLp k * w (bu i) x * vf (bu i % 10) k x) * (Z x) (bm i)) + (dd (bu i % 10) x).ofLp k * w (bu i) x * ∑ e ∈ range 10, sg (↑p) e * vf e k x * dZ i e x -/ ring
def Bdd (f : X → ℝ) := Measurable f ∧ ∃ C, ∀ x, |f x| ≤ C
lemma Bdd.c (c : ℝ) : Bdd fun _ => c := ⟨measurable_const, _, fun _ => le_rfl⟩
lemma Bdd.mul {f g} : Bdd f → Bdd g → Bdd fun x => f x * g x := …  -- left out, as it's much like another proof
lemma Bdd.os {f} : Bdd f → Bdd fun x => 1 - f x
  | ⟨a, C, b⟩ => ⟨by fun_prop, |1|+C, fun x => (abs_sub _ _).trans (by linarith [b x])⟩
lemma Bdd.int {f g : X → ℝ} : Bdd f → Integrable g → Integrable fun x => f x * g x
  | ⟨a, _, b⟩, i => i.bdd_mul a.aestronglyMeasurable (.of_forall b)
lemma gdl (p k) : ∀ᵐ x : X, ∀ t : ℝ, Gd (x + t • ee p k) := by
  filter_upwards [good] with x h t e l
  --> x : X;  h : ∀ (i j : Fin 5) (k : Fin 3), i ≠ j → (x i).ofLp k ≠ (x j).ofLp k;  t : ℝ;  e : ℕ
  --> l : e < 10  ⊢ 0 < r e (x + t • ee p k)
  obtain ⟨m, n⟩ := exists_ne k
  --> m : Fin 3;  n : m ≠ k
  refine norm_pos_iff.2 fun q => h _ _ m (pab e l).1 ?_
  --> q : dd e (x + t • ee p k) = 0  ⊢ (x (fi (pa e))).ofLp m = (x (fi (pb e))).ofLp m
  simpa [dd, ee_app, n, sub_eq_zero] using congrArg (fun v : Space => v m) q
lemma parts (K : KP) {f : X → ℝ} (d : ContDiff ℝ (⊤:ℕ∞) f) (s : HasCompactSupport f) (i) (p : Fin 5) (k) :
    HI (fun x => df i p k x * (f x * f x) + ff i k x * (2 * fderiv ℝ f x (ee p k) * f x)) 0 := by
  have c := d.continuous
  --> c : Continuous f
  have c' := fdc d (ee p k)
  --> c' : Continuous fun x => (fderiv ℝ f x) (ee p k)
  have bv (u) : Bdd (vf u k) := ⟨vfm u k, 1, vfb K u k⟩
  have bZ (m) : Bdd fun x => Z x m := ⟨Zm m, 1, fun x => Zb K x m⟩
  have bz {e} (h : e < 10) := Bdd.os ⟨zm e, 1, zb K h⟩
  --> bz : ∀ {e : ℕ}, e < 10 → Bdd fun x => 1 - z e x
  have bf : Bdd (ff i k) := (bv _).mul (bZ _)
  have I0 : Integrable fun x => f x * f x := (c.mul c).integrable_of_hasCompactSupport s.mul_left
  have I1 : Integrable fun x => 2 * fderiv ℝ f x (ee p k) * f x := Continuous.integrable_of_hasCompactSupport (by fun_prop) s.mul_left
  have I2 : Integrable fun x => w (bu i) x * (f x * f x) := by
    unfold w; split_ifs
    --> h✝ : bu i < 10  ⊢ Integrable (fun x => (r (bu i % 10) x)⁻¹ * (f x * f x)) volume
    · exact intc (c.mul c) s.mul_left (pab _ (m10 _)).1
    --> h✝ : ¬bu i < 10
    --> ⊢ Integrable (fun x => kap (bu i % 10) * (1 - z (bu i % 10) x) / 2 * (f x * f x)) volume
    · exact (((Bdd.c _).mul (bz (m10 _))).mul (Bdd.c 2⁻¹)).int I0
  have I3 : Integrable fun x => (∑ e ∈ range 10, sg p e * vf e k x * dZ i e x) * (f x * f x) := by
    simp only [Finset.sum_mul, dZ, sq]
    --> ⊢ Integrable (fun x => ∑ i_1 ∈ range 10, sg (↑p) i_1 * vf i_1 k x * (↑(be i i_1) * kap i_1 / 2 * ((1 - z i_1 x) * (1 - z i_1 x) * (Z x) (bd i i_1))) * (f x * f x)) volume
    exact integrable_finsetSum _ fun e m => (((Bdd.c _).mul (bv e)).mul ((Bdd.c _).mul (((bz (mem_range.1 m)).mul (bz (mem_range.1 m))).mul (bZ _)))).int I0
  have I4 : Integrable fun x => df i p k x * (f x * f x) :=
    (((((Bdd.c (sg p (bu i % 10))).mul ((bv (bu i)).mul (bv (bu i % 10))).os).mul (bZ (bm i))).int I2).add ((bv (bu i)).int I3)).congr
      (.of_forall fun x => by simp only [df, Pi.add_apply]; /-> x : X  ⊢ sg (↑p) (bu i % 10) * (1 - vf (bu i) k x * vf (bu i % 10) k x) * (Z x) (bm i) * (w (bu i) x * (f x * f x)) + vf (bu i) k x * ((∑ x_1 ∈ range 10, sg (↑p) x_1 * vf x_1 k x * dZ i x_1 x) * (f x * f x)) = (w (bu i) x * (sg (↑p) (bu i % 10) * (1 - vf (bu i) k x * vf (bu i % 10) k x) * (Z x) (bm i)) + vf (bu i) k x * ∑ x_1 ∈ range 10, sg (↑p) x_1 * vf x_1 k x * dZ i x_1 x) * (f x * f x) -/ ring)
  have I := I4.add (bf.int I1)
  --> I : Integrable ((fun x => df i (↑p) k x * (f x * f x)) + fun x => ff i k x * (2 * (fderiv ℝ f x) (ee p k) * f x)) volume
  refine ⟨I, ibp (ee p k) (bf.int I0) I (by unfold df dZ ff; fun_prop) ?_⟩
  --> ⊢ ∀ᵐ (x : X), ∀ (t : ℝ), LD (ee p k) (fun x => ff i k x * (f x * f x)) (df i (↑p) k (x + t • ee p k) * (f (x + t • ee p k) * f (x + t • ee p k)) + ff i k (x + t • ee p k) * (2 * (fderiv ℝ f (x + t • ee p k)) (ee p k) * f (x + t • ee p k))) (x + t • ee p k)
  filter_upwards [gdl p k] with x h t
  --> x : X;  h : ∀ (t : ℝ), Gd (x + t • ee p k);  t : ℝ
  exact ((fD K p k i (h t)).mul ((LD.fd d _ _).mul (LD.fd d _ _))).eq (by ring)
def dv (x : X) := ∑ k, ∑ p : Fin 5, ∑ i ∈ range nb, Fc p i * df i p k x
def gr (x : X) := ∑ k, ∑ i ∈ range nb, ∑ j ∈ range nb, Gm i j * ff i k x * ff j k x
lemma quad (h : psd (5 + nb) Mx) (a : Fin 5 → ℝ) (b : ℕ → ℝ) (c : ℝ) :
    0 ≤ ∑ p, a p^2 / (2 * ms p) + ∑ p : Fin 5, ∑ i ∈ range nb, Fc p i * (b i * (2 * a p * c)) + (∑ i ∈ range nb, ∑ j ∈ range nb, Gm i j * b i * b j) * (c*c) := by
  refine (h fun i => if i < 5 then a (fi i) else b (i-5) * c).trans_eq ?_
  --> ⊢ (∑ i ∈ range (5 + nb), ∑ j ∈ range (5 + nb), (if i < 5 then a (fi i) else b (i - 5) * c) * Mx i j * if j < 5 then a (fi j) else b (j - 5) * c) = …
  have e (i) : ¬ 5 + i < 5 := by omega
  have g (p : Fin 5) : fi p = p := by revert p; /-> ⊢ ∀ (p : Fin 5), fi ↑p = p -/ decide
  simp only [sum_range_add, sum_add_distrib, Finset.sum_range (n := 5), Mx, e, g, Fin.is_lt, if_true, if_false, Nat.add_sub_cancel_left]
  --> ⊢ ∑ x, ∑ x_1, (a x * if ↑x = ↑x_1 then if ↑x < 3 then 1 / 2 else 1 / 10 else 0) * a x_1 + ∑ x ∈ range nb, ∑ x_1, b x * c * Fc (↑x_1) x * a x_1 + (∑ x, ∑ x_1 ∈ range nb, a x * Fc (↑x) x_1 * (b x_1 * c) + ∑ x ∈ range nb, ∑ x_1 ∈ range nb, b x * c * Gm x x_1 * (b x_1 * c)) = …
  rw [← add_assoc]; congr 1
  --> ⊢ ∑ x, ∑ x_1, (a x * if ↑x = ↑x_1 then if ↑x < 3 then 1 / 2 else 1 / 10 else 0) * a x_1 + ∑ x ∈ range nb, ∑ x_1, b x * c * Fc (↑x_1) x * a x_1 + ∑ x, ∑ x_1 ∈ range nb, a x * Fc (↑x) x_1 * (b x_1 * c) = ∑ p, a p ^ 2 / (2 * ms p) + ∑ p, ∑ i ∈ range nb, Fc (↑p) i * (b i * (2 * a p * c))
  · rw [add_assoc]; congr 1
    --> ⊢ … = ∑ p, a p ^ 2 / (2 * ms p)
    · simp [Fin.sum_univ_five, ms]; /-> ⊢ a 0 * 2⁻¹ * a 0 + a 1 * 2⁻¹ * a 1 + a 2 * 2⁻¹ * a 2 + a 3 * 10⁻¹ * a 3 + a 4 * 10⁻¹ * a 4 = a 0 ^ 2 / 2 + a 1 ^ 2 / 2 + a 2 ^ 2 / 2 + a 3 ^ 2 / (2 * 5) + a 4 ^ 2 / (2 * 5) -/ ring
    --> ⊢ ∑ x ∈ range nb, ∑ x_1, b x * c * Fc (↑x_1) x * a x_1 + ∑ x, ∑ x_1 ∈ range nb, a x * Fc (↑x) x_1 * (b x_1 * c) = ∑ p, ∑ i ∈ range nb, Fc (↑p) i * (b i * (2 * a p * c))
    · rw [sum_comm (s := range nb)]; simp only [← sum_add_distrib]
      --> ⊢ ∑ x, ∑ x_1 ∈ range nb, (b x_1 * c * Fc (↑x) x_1 * a x + a x * Fc (↑x) x_1 * (b x_1 * c)) = …
      exact sum_congr rfl fun _ _ => sum_congr rfl fun _ _ => by ring
  --> ⊢ ∑ x ∈ range nb, ∑ x_1 ∈ range nb, b x * c * Gm x x_1 * (b x_1 * c) = (∑ i ∈ range nb, ∑ j ∈ range nb, Gm i j * b i * b j) * (c * c)
  · simp only [Finset.sum_mul]; /-> ⊢ … = ∑ x ∈ range nb, ∑ i ∈ range nb, Gm x i * b x * b i * (c * c) -/ exact sum_congr rfl fun _ _ => sum_congr rfl fun _ _ => by ring
lemma lower (K : KP) (h : psd (5 + nb) Mx) (E : ℝ) (P : ∀ x, Gd x → E ≤ VV x + dv x - gr x) (f) (S : particles.IsState f) : E ≤ particles.energy f := by
  obtain ⟨d, s, -, n⟩ := S
  --> d : ContDiff ℝ (↑⊤) f;  s : HasCompactSupport f;  n : ∫ (x : Fin 5 → Space), f x ^ 2 = 1
  have c := d.continuous
  --> c : Continuous f
  have I : Integrable fun x => kinetic ms f x + VV x * f x^2 := by
    simp only [kinetic, VV, Finset.sum_mul, sq, mul_assoc]
    --> ⊢ Integrable (fun x => ∑ x_1, ∑ x_2, (fderiv ℝ f x) (Pi.single x_1 (EuclideanSpace.single x_2 1)) * (fderiv ℝ f x) (Pi.single x_1 (EuclideanSpace.single x_2 1)) / (2 * ms x_1) + ∑ x_1, ∑ x_2 < x_1, ch x_1 * (ch x_2 * (‖x x_1 - x x_2‖⁻¹ * (f x * f x)))) volume
    exact (integrable_finsetSum _ fun i _ => integrable_finsetSum _ fun k _ =>
      (((fdc d _).mul (fdc d _)).integrable_of_hasCompactSupport (s.fderiv_apply ℝ (ee i k)).mul_left).div_const _).add
      (integrable_finsetSum _ fun i _ => integrable_finsetSum _ fun j m => ((intc (c.mul c) s.mul_left (mem_Iio.1 m).ne').const_mul _).const_mul _)
  have H := ((HI.add ⟨I, (en f).symm⟩ (HI.sum univ fun k _ => HI.sum univ fun (p : Fin 5) _ => HI.sum (range nb) fun i _ => (parts K d s i p k).cm (Fc p i))).add
    (HI.cm ⟨.of_integral_ne_zero (n ▸ one_ne_zero), n⟩ (-E))).2
  --> H : ∫ (x : X), (fun x => kinetic ms f x + VV x * f x ^ 2 + ∑ i, ∑ i_1, ∑ i_2 ∈ range nb, Fc (↑i_1) i_2 * (df i_2 (↑i_1) i x * (f x * f x) + ff i_2 i x * (2 * (fderiv ℝ f x) (ee i_1 i) * f x)) + -E * f x ^ 2) x = particles.energy f + ∑ i, ∑ i, ∑ i_1 ∈ range nb, Fc (↑i) i_1 * 0 + -E * 1
  have := (integral_nonneg_of_ae ?_).trans_eq H
  --> this : 0 ≤ particles.energy f + ∑ i, ∑ i, ∑ i_1 ∈ range nb, Fc (↑i) i_1 * 0 + -E * 1
  · simpa using this
  --> ⊢ 0 ≤ᵐ[volume] fun x => kinetic ms f x + VV x * f x ^ 2 + ∑ i, ∑ i_1, ∑ i_2 ∈ range nb, Fc (↑i_1) i_2 * (df i_2 (↑i_1) i x * (f x * f x) + ff i_2 i x * (2 * (fderiv ℝ f x) (ee i_1 i) * f x)) + -E * f x ^ 2
  filter_upwards [gdl 0 0] with x G
  --> x : X;  G : ∀ (t : ℝ), Gd (x + t • ee 0 0)
  --> ⊢ 0 x ≤ kinetic ms f x + VV x * f x ^ 2 + ∑ i, ∑ i_1, ∑ i_2 ∈ range nb, Fc (↑i_1) i_2 * (df i_2 (↑i_1) i x * (f x * f x) + ff i_2 i x * (2 * (fderiv ℝ f x) (ee i_1 i) * f x)) + -E * f x ^ 2
  have a := mul_le_mul_of_nonneg_right (P x (by simpa using G 0)) (mul_self_nonneg (f x))
  --> a : E * (f x * f x) ≤ (VV x + dv x - gr x) * (f x * f x)
  have b := sum_nonneg (s := univ) fun k _ => quad h (fun p => fderiv ℝ f x (ee p k)) (fun i => ff i k x) (f x)
  --> b : 0 ≤ ∑ i, (∑ p, (fderiv ℝ f x) (ee p i) ^ 2 / (2 * ms p) + ∑ p, ∑ i_1 ∈ range nb, Fc (↑p) i_1 * (ff i_1 i x * (2 * (fderiv ℝ f x) (ee p i) * f x)) + (∑ i_1 ∈ range nb, ∑ j ∈ range nb, Gm i_1 j * ff i_1 i x * ff j i x) * (f x * f x))
  rw [kinetic, sum_comm]
  --> ⊢ 0 x ≤ ∑ y, ∑ x_1, (fderiv ℝ f x) (Pi.single x_1 (EuclideanSpace.single y 1)) ^ 2 / (2 * ms x_1) + VV x * f x ^ 2 + … + -E * f x ^ 2
  simp only [Pi.zero_apply, mul_add, sum_add_distrib, ← mul_assoc _ _ (f x * f x), ← Finset.sum_mul _ _ (f x * f x), ee, dv, gr] at a b ⊢
  --> a : E * (f x * f x) ≤ (VV x + ∑ k, ∑ p, ∑ i ∈ range nb, Fc (↑p) i * df i (↑p) k x - ∑ x_1, ∑ x_2 ∈ range nb, ∑ x_3 ∈ range nb, Gm x_2 x_3 * ff x_2 x_1 x * ff x_3 x_1 x) * (f x * f x)
  --> b : 0 ≤ ∑ x_1, ∑ p, (fderiv ℝ f x) (Pi.single p (EuclideanSpace.single x_1 1)) ^ 2 / (2 * ms p) + ∑ x_1, ∑ p, ∑ i ∈ range nb, Fc (↑p) i * (ff i x_1 x * (2 * (fderiv ℝ f x) (Pi.single p (EuclideanSpace.single x_1 1)) * f x)) + (∑ i, ∑ i_1 ∈ range nb, …) * (f x * f x)
  --> ⊢ 0 ≤ … + ((∑ i, ∑ i_1, ∑ i_2 ∈ range nb, Fc (↑i_1) i_2 * df i_2 (↑i_1) i x) * (f x * f x) + ∑ x_1, ∑ x_2, ∑ x_3 ∈ range nb, Fc (↑x_2) x_3 * (ff x_3 x_1 x * (2 * (fderiv ℝ f x) (Pi.single x_2 (EuclideanSpace.single x_1 1)) * f x))) + -E * f x ^ 2
  linarith
end Sol
end
noncomputable section
namespace Sol
open Finset Real Matrix Numerics
def W (x : X) (g : ℕ) := if g < 400 then dt (g/20) (g%20) x else Y x (g-400)
lemma WY (x g) : W x (400 + g) = Y x g := by simp [W]
lemma Wd (x) {u v} (a : u < 20) (b : v < 20) : W x (dk u v) = dt u v x := by
  rw [W, dk, if_pos (by omega), show (max u v * 20 + min u v) / 20 = max u v by omega, show (max u v * 20 + min u v) % 20 = min u v by omega]
  --> ⊢ dt (max u v) (min u v) x = dt u v x
  rcases le_total u v with h | h <;> simp [h, dt, mul_comm]
def S1 (x : X) (n : ℕ) (c : ℕ → ℝ) (m g : ℕ → ℕ) := ∑ t ∈ range n, c t * (Z x (m t) * W x (g t))
def S4 (x : X) (a b d e : ℕ) (c : ℕ → ℕ → ℕ → ℕ → ℝ) (m g : ℕ → ℕ → ℕ → ℕ → ℕ) :=
  ∑ i ∈ range a, ∑ j ∈ range b, ∑ k ∈ range d, ∑ l ∈ range e, c i j k l * (Z x (m i j k l) * W x (g i j k l))
lemma flat (a b : ℕ) (f : ℕ → ℕ → ℝ) : ∑ i ∈ range a, ∑ j ∈ range b, f i j = ∑ t ∈ range (a*b), f (t/b) (t%b) := by
  induction a with
  | zero => simp
  | succ a h =>
    rw [sum_range_succ, h, Nat.succ_mul, sum_range_add]; congr 1
    refine sum_congr rfl fun j m => ?_
    have m := mem_range.1 m
    rw [mul_comm a, Nat.mul_add_div (by omega), Nat.mul_add_mod, Nat.div_eq_of_lt m, Nat.mod_eq_of_lt m]; rfl
def jn {α} (n b d e : ℕ) (f : ℕ → α) (g : ℕ → ℕ → ℕ → ℕ → α) (t : ℕ) := if t < n then f t else g ((t-n)/e/d/b) ((t-n)/e/d%b) ((t-n)/e%d) ((t-n)%e)
lemma cat (x n a b d e c m g C M G) : S1 x (n + a*b*d*e) (jn n b d e c C) (jn n b d e m M) (jn n b d e g G) = S1 x n c m g + S4 x a b d e C M G := by
  rw [S4, flat, flat, flat, S1, sum_range_add]; congr 1
  --> ⊢ ∑ x_1 ∈ range n, jn n b d e c C x_1 * ((Z x) (jn n b d e m M x_1) * W x (jn n b d e g G x_1)) = S1 x n c m g
  · exact sum_congr rfl fun t m => by simp [jn, mem_range.1 m]
  --> ⊢ ∑ x_1 ∈ range (a * b * d * e), jn n b d e c C (n + x_1) * ((Z x) (jn n b d e m M (n + x_1)) * W x (jn n b d e g G (n + x_1))) = ∑ t ∈ range (a * b * d * e), C (t / e / d / b) (t / e / d % b) (t / e % d) (t % e) * ((Z x) (M (t / e / d / b) (t / e / d % b) (t / e % d) (t % e)) * W x (G (t / e / d / b) (t / e / d % b) (t / e % d) (t % e)))
  · simp [jn]
def Sec0 (x : X) := S4 x (1) (1) (10) (1) Sc0 Sm0 Sg0
lemma cat0 (x) : S1 x N1 Tc1 Tm1 Tg1 = S1 x N0 Tc0 Tm0 Tg0 + Sec0 x :=
  cat x N0 (1) (1) (10) (1) Tc0 Tm0 Tg0 Sc0 Sm0 Sg0
def Sec1 (x : X) := S4 x (1) (nb) (nb) (1) Sc1 Sm1 Sg1
lemma cat1 (x) : S1 x N2 Tc2 Tm2 Tg2 = S1 x N1 Tc1 Tm1 Tg1 + Sec1 x :=
  cat x N1 (1) (nb) (nb) (1) Tc1 Tm1 Tg1 Sc1 Sm1 Sg1
def Sec2 (x : X) := S4 x (1) (nb) (1) (3) Sc2 Sm2 Sg2
lemma cat2 (x) : S1 x N3 Tc3 Tm3 Tg3 = S1 x N2 Tc2 Tm2 Tg2 + Sec2 x :=
  cat x N2 (1) (nb) (1) (3) Tc2 Tm2 Tg2 Sc2 Sm2 Sg2
def Sec3 (x : X) := S4 x (1) (nb) (10) (3) Sc3 Sm3 Sg3
lemma cat3 (x) : S1 x N4 Tc4 Tm4 Tg4 = S1 x N3 Tc3 Tm3 Tg3 + Sec3 x :=
  cat x N3 (1) (nb) (10) (3) Tc3 Tm3 Tg3 Sc3 Sm3 Sg3
def Sec4 (x : X) := S4 x (1) (12 * nA) (1) (17) Sc4 Sm4 Sg4
lemma cat4 (x) : S1 x N5 Tc5 Tm5 Tg5 = S1 x N4 Tc4 Tm4 Tg4 + Sec4 x :=
  cat x N4 (1) (12 * nA) (1) (17) Tc4 Tm4 Tg4 Sc4 Sm4 Sg4
def Sec5 (x : X) := S4 x (1) (12 * nB) (1) (4) Sc5 Sm5 Sg5
lemma cat5 (x) : S1 x N6 Tc6 Tm6 Tg6 = S1 x N5 Tc5 Tm5 Tg5 + Sec5 x :=
  cat x N5 (1) (12 * nB) (1) (4) Tc5 Tm5 Tg5 Sc5 Sm5 Sg5
def Sec6 (x : X) := S4 x (1) (12 * nC) (1) (2) Sc6 Sm6 Sg6
lemma cat6 (x) : S1 x N7 Tc7 Tm7 Tg7 = S1 x N6 Tc6 Tm6 Tg6 + Sec6 x :=
  cat x N6 (1) (12 * nC) (1) (2) Tc6 Tm6 Tg6 Sc6 Sm6 Sg6
def Sec7 (x : X) := S4 x (nP) (dP) (dP) (2) Sc7 Sm7 Sg7
lemma cat7 (x) : S1 x N8 Tc8 Tm8 Tg8 = S1 x N7 Tc7 Tm7 Tg7 + Sec7 x :=
  cat x N7 (nP) (dP) (dP) (2) Tc7 Tm7 Tg7 Sc7 Sm7 Sg7
def Sec8 (x : X) := S4 x (nQ) (dQ) (dQ) (2) Sc8 Sm8 Sg8
lemma cat8 (x) : S1 x N9 Tc9 Tm9 Tg9 = S1 x N8 Tc8 Tm8 Tg8 + Sec8 x :=
  cat x N8 (nQ) (dQ) (dQ) (2) Tc8 Tm8 Tg8 Sc8 Sm8 Sg8
def Sec9 (x : X) := S4 x (nR) (dR) (dR) (2) Sc9 Sm9 Sg9
lemma cat9 (x) : S1 x N10 Tc10 Tm10 Tg10 = S1 x N9 Tc9 Tm9 Tg9 + Sec9 x :=
  cat x N9 (nR) (dR) (dR) (2) Tc9 Tm9 Tg9 Sc9 Sm9 Sg9
lemma sumI (f : Fin 5 → Fin 5 → ℝ) : ∑ i, ∑ j ∈ Iio i, f i j = f 1 0 + f 2 0 + f 2 1 + f 3 0 + f 3 1 + f 3 2 + f 4 0 + f 4 1 + f 4 2 + f 4 3 := by
  simp only [← filter_gt_eq_Iio, sum_filter, Fin.sum_univ_five]; simp; /-> ⊢ f 1 0 + (f 2 0 + f 2 1) + (f 3 0 + f 3 1 + f 3 2) + (f 4 0 + f 4 1 + f 4 2 + f 4 3) = … -/ ring
def io (x : X) := ∑ e ∈ range 10, (r e x)⁻¹
lemma sec0 (x) : Sec0 x = 0.00001 * io x - VV x := by
  rw [VV, sumI]
  --> ⊢ Sec0 x = 1e-5 * io x - (ch 1 * ch 0 * ‖x 1 - x 0‖⁻¹ + ch 2 * ch 0 * ‖x 2 - x 0‖⁻¹ + ch 2 * ch 1 * ‖x 2 - x 1‖⁻¹ + ch 3 * ch 0 * ‖x 3 - x 0‖⁻¹ + ch 3 * ch 1 * ‖x 3 - x 1‖⁻¹ + ch 3 * ch 2 * ‖x 3 - x 2‖⁻¹ + ch 4 * ch 0 * ‖x 4 - x 0‖⁻¹ + ch 4 * ch 1 * ‖x 4 - x 1‖⁻¹ + ch 4 * ch 2 * ‖x 4 - x 2‖⁻¹ + ch 4 * ch 3 * ‖x 4 - x 3‖⁻¹)
  simp [Sec0, S4, Sc0, Sm0, Sg0, WY, io, sum_range_succ, Yi, r, dd, pa, pb, fi, ch]; ring
lemma sec1 (B : ∀ i < nb, bu i < 20) (x) : Sec1 x = gr x := by
  simp only [Sec1, S4, sum_range_one, gr, Fin.sum_univ_three, ← sum_add_distrib]
  --> ⊢ ∑ x_1 ∈ range nb, ∑ x_2 ∈ range nb, Sc1 0 x_1 x_2 0 * ((Z x) (Sm1 0 x_1 x_2 0) * W x (Sg1 0 x_1 x_2 0)) = ∑ x_1 ∈ range nb, ∑ x_2 ∈ range nb, (Gm x_1 x_2 * ff x_1 0 x * ff x_2 0 x + Gm x_1 x_2 * ff x_1 1 x * ff x_2 1 x + Gm x_1 x_2 * ff x_1 2 x * ff x_2 2 x)
  refine sum_congr rfl fun i a => sum_congr rfl fun j b => ?_
  --> i : ℕ;  a : i ∈ range nb;  j : ℕ;  b : j ∈ range nb
  --> ⊢ Sc1 0 i j 0 * ((Z x) (Sm1 0 i j 0) * W x (Sg1 0 i j 0)) = Gm i j * ff i 0 x * ff j 0 x + Gm i j * ff i 1 x * ff j 1 x + Gm i j * ff i 2 x * ff j 2 x
  simp only [Sc1, Sm1, Sg1, Wd x (B i (mem_range.1 a)) (B j (mem_range.1 b)), map_mul, dt, ff, Fin.sum_univ_three]; /-> ⊢ Gm i j * ((Z x) (bm i) * (Z x) (bm j) * (vf (bu i) 0 x * vf (bu j) 0 x + vf (bu i) 1 x * vf (bu j) 1 x + vf (bu i) 2 x * vf (bu j) 2 x)) = Gm i j * (vf (bu i) 0 x * (Z x) (bm i)) * (vf (bu j) 0 x * (Z x) (bm j)) + Gm i j * (vf (bu i) 1 x * (Z x) (bm i)) * (vf (bu j) 1 x * (Z x) (bm j)) + Gm i j * (vf (bu i) 2 x * (Z x) (bm i)) * (vf (bu j) 2 x * (Z x) (bm j)) -/ ring
lemma sec2 (K : KP) (B : ∀ i < nb, bu i < 20) {x} (G : Gd x) : Sec2 x + Sec3 x = -dv x := by
  simp only [Sec2, Sec3, S4, sum_range_one, dv, sum_comm (t := range nb)]
  --> ⊢ ∑ x_1 ∈ range nb, ∑ l ∈ range 3, Sc2 0 x_1 0 l * ((Z x) (Sm2 0 x_1 0 l) * W x (Sg2 0 x_1 0 l)) + ∑ x_1 ∈ range nb, ∑ k ∈ range 10, ∑ l ∈ range 3, Sc3 0 x_1 k l * ((Z x) (Sm3 0 x_1 k l) * W x (Sg3 0 x_1 k l)) = -∑ y ∈ range nb, ∑ x_1, ∑ x_2, Fc (↑x_2) y * df y (↑x_2) x_1 x
  rw [← sum_add_distrib, ← sum_neg_distrib]
  --> ⊢ ∑ x_1 ∈ range nb, (… + …) = ∑ x_1 ∈ range nb, -∑ x_2, ∑ x_3, Fc (↑x_3) x_1 * df x_1 (↑x_3) x_2 x
  refine sum_congr rfl fun i m => ?_
  --> i : ℕ;  m : i ∈ range nb
  --> ⊢ ∑ l ∈ range 3, Sc2 0 i 0 l * ((Z x) (Sm2 0 i 0 l) * W x (Sg2 0 i 0 l)) + ∑ k ∈ range 10, ∑ l ∈ range 3, Sc3 0 i k l * ((Z x) (Sm3 0 i k l) * W x (Sg3 0 i k l)) = -∑ x_1, ∑ x_2, Fc (↑x_2) i * df i (↑x_2) x_1 x
  have h := m10 (bu i)
  --> h : bu i % 10 < 10
  have g := G _ h
  --> g : 0 < r (bu i % 10) x
  have e : dt (bu i) (bu i % 10) x = r (bu i % 10) x * w (bu i) x := by
    have : r (bu i % 10) x ^ 2 = _ := nsq _
    --> this : r (bu i % 10) x ^ 2 = ∑ k, (dd (bu i % 10) x).ofLp k * (dd (bu i % 10) x).ofLp k
    simp only [dt, vfn h, Fin.sum_univ_three] at this ⊢
    --> this : r (bu i % 10) x ^ 2 = (dd (bu i % 10) x).ofLp 0 * (dd (bu i % 10) x).ofLp 0 + (dd (bu i % 10) x).ofLp 1 * (dd (bu i % 10) x).ofLp 1 + (dd (bu i % 10) x).ofLp 2 * (dd (bu i % 10) x).ofLp 2
    --> ⊢ vf (bu i) 0 x * ((dd (bu i % 10) x).ofLp 0 * (r (bu i % 10) x)⁻¹) + vf (bu i) 1 x * ((dd (bu i % 10) x).ofLp 1 * (r (bu i % 10) x)⁻¹) + vf (bu i) 2 x * ((dd (bu i % 10) x).ofLp 2 * (r (bu i % 10) x)⁻¹) = r (bu i % 10) x * w (bu i) x
    unfold vf; field_simp; rw [this]; /-> ⊢ w (bu i) x * ((dd (bu i % 10) x).ofLp 0 ^ 2 + (dd (bu i % 10) x).ofLp 1 ^ 2 + (dd (bu i % 10) x).ofLp 2 ^ 2) = w (bu i) x * ((dd (bu i % 10) x).ofLp 0 * (dd (bu i % 10) x).ofLp 0 + (dd (bu i % 10) x).ofLp 1 * (dd (bu i % 10) x).ofLp 1 + (dd (bu i % 10) x).ofLp 2 * (dd (bu i % 10) x).ofLp 2) -/ ring
  have a : ∑ l ∈ range 3, Sc2 0 i 0 l * (Z x (Sm2 0 i 0 l) * W x (Sg2 0 i 0 l)) = -Fs i (bu i % 10) * Z x (bm i) * (w (bu i) x * (3 - dt (bu i) (bu i % 10) x)) := by
    rw [e]
    --> ⊢ … = -Fs i (bu i % 10) * (Z x) (bm i) * (w (bu i) x * (3 - r (bu i % 10) x * w (bu i) x))
    simp only [Sc2, Sm2, Sg2, WY, map_mul, map_pow, Zp x h, w, wg]
    by_cases c : bu i < 10
    --> c : bu i < 10  ⊢ (long)
    · rw [Nat.mod_eq_of_lt c] at g ⊢; simp [c, Yi, g.ne']; /-> g : 0 < r (bu i) x  ⊢ Fs i (bu i) * 2 * ((Z x) (bm i) * (r (bu i) x)⁻¹) = Fs i (bu i) * (Z x) (bm i) * ((r (bu i) x)⁻¹ * (3 - 1)) -/ ring
    --> c : ¬bu i < 10  ⊢ (long)
    · simp [c, sum_range_succ]
      --> ⊢ -(Fs i (bu i % 10) * (kap (bu i % 10) / 4) * ((Z x) (bm i) * z (bu i % 10) x ^ 2)) + (-(Fs i (bu i % 10) * (-(kap (bu i % 10) * 6) / 4) * ((Z x) (bm i) * z (bu i % 10) x)) + -(Fs i (bu i % 10) * (kap (bu i % 10) * 5 / 4) * (Z x) (bm i))) = -(Fs i (bu i % 10) * (Z x) (bm i) * (kap (bu i % 10) * (1 - z (bu i % 10) x) / 2 * (3 - r (bu i % 10) x * (kap (bu i % 10) * (1 - z (bu i % 10) x) / 2))))
      linear_combination (-Fs i (bu i % 10) * Z x (bm i) * kap (bu i % 10) * (1 - z (bu i % 10) x) / 4) * zrel K h x
  rw [a, sum_congr (s₁ := range 10) rfl (g := fun e => -Fs i e * dZ i e x * dt (bu i) e x)]
  --> ⊢ -Fs i (bu i % 10) * (Z x) (bm i) * (w (bu i) x * (3 - dt (bu i) (bu i % 10) x)) + ∑ e ∈ range 10, -Fs i e * dZ i e x * dt (bu i) e x = …
  · simp only [df, Fs, dt, Finset.sum_range (n := 5), Fin.sum_univ_five, Fin.sum_univ_three]
    simp only [sum_range_succ, sum_range_zero]; ring
  --> ⊢ ∀ x_1 ∈ range 10, ∑ l ∈ range 3, Sc3 0 i x_1 l * ((Z x) (Sm3 0 i x_1 l) * W x (Sg3 0 i x_1 l)) = -Fs i x_1 * dZ i x_1 x * dt (bu i) x_1 x
  · intro e l; have l := mem_range.1 l
    --> e : ℕ;  l✝ : e ∈ range 10;  l : e < 10
    --> ⊢ ∑ l ∈ range 3, Sc3 0 i e l * ((Z x) (Sm3 0 i e l) * W x (Sg3 0 i e l)) = -Fs i e * dZ i e x * dt (bu i) e x
    simp [Sc3, Sm3, Sg3, Wd x (B i (mem_range.1 m)) (show e < 20 by omega), Zp x l, sum_range_succ, dZ]; /-> ⊢ -(Fs i e * ↑(be i e) * kap e) / 2 * ((Z x) (bd i e) * dt (bu i) e x) + Fs i e * ↑(be i e) * kap e * ((Z x) (bd i e) * z e x * dt (bu i) e x) + -(Fs i e * ↑(be i e) * kap e) / 2 * ((Z x) (bd i e) * z e x ^ 2 * dt (bu i) e x) = -(Fs i e * (↑(be i e) * kap e / 2 * ((1 - z e x) ^ 2 * (Z x) (bd i e))) * dt (bu i) e x) -/ ring
lemma Yrr (x) {p q} (a : p < 5) (b : q < 5) : Y x (rr p q) = ‖x (fi p) - x (fi q)‖^2 := by
  unfold rr; rw [add_assoc]; split_ifs with h
  --> h : p = q  ⊢ (Y x) 0 = ‖x (fi p) - x (fi q)‖ ^ 2
  · simp [h]
  --> h : ¬p = q
  --> ⊢ (Y x) (pr (10 + (max p q * (max p q - 1) / 2 + min p q)) ^ 2) = ‖x (fi p) - x (fi q)‖ ^ 2
  rw [map_pow]
  --> ⊢ (Y x) (pr (10 + (max p q * (max p q - 1) / 2 + min p q))) ^ 2 = ‖x (fi p) - x (fi q)‖ ^ 2
  interval_cases p <;> interval_cases q <;> first | exact absurd rfl h | (rw [Yr x (by decide)]; first | (simp [r, dd, pa, pb]; done) | (rw [norm_sub_rev]; rfl))
lemma weq (u x) : w u x = wc u * Y x (wg u) * (1 - Z x (wm u 1)) := by
  by_cases c : u < 10
  --> c : u < 10
  · simp [w, wc, wg, wm, c, Yi, Nat.mod_eq_of_lt c]
  --> c : ¬u < 10
  · simp [w, wc, wg, wm, c, Zp x (m10 u)]; /-> ⊢ kap (u % 10) * (1 - z (u % 10) x) / 2 = kap (u % 10) / 2 * (1 - z (u % 10) x) -/ ring
lemma sec4 (x) : Sec4 x = 0 := by
  simp only [Sec4, S4, sum_range_one]
  --> ⊢ ∑ x_1 ∈ range (12 * nA), ∑ l ∈ range 17, Sc4 0 x_1 0 l * ((Z x) (Sm4 0 x_1 0 l) * W x (Sg4 0 x_1 0 l)) = 0
  refine sum_eq_zero fun j _ => ?_
  --> j : ℕ;  x✝ : j ∈ range (12 * nA)
  --> ⊢ ∑ l ∈ range 17, Sc4 0 j 0 l * ((Z x) (Sm4 0 j 0 l) * W x (Sg4 0 j 0 l)) = 0
  have e (u k) : ept u k < 5 := by have := pab _ (m10 u); unfold ept; /-> this : fi (pa (u % 10)) ≠ fi (pb (u % 10)) ∧ pa (u % 10) < 5 ∧ pb (u % 10) < 5  ⊢ (if k = 0 then pa (u % 10) else pb (u % 10)) < 5 -/ split_ifs <;> tauto
  have w0 (u) : wm u 0 = 1 := rfl
  simp [sum_range_succ, Sc4, Sm4, Sg4, WY, w0, Wd x (show AU j < 20 from Nat.mod_lt _ (by omega)) (show AV j < 20 from Nat.mod_lt _ (by omega)), Yrr x (e _ _) (e _ _)]
  simp only [dt, vf, weq, nsq, dd, ept, Fin.sum_univ_three, PiLp.sub_apply, if_true, one_ne_zero, if_false]; ring
lemma sec5 (K : KP) (x) : Sec5 x = 0 := by
  simp only [Sec5, S4, sum_range_one]
  --> ⊢ ∑ x_1 ∈ range (12 * nB), ∑ l ∈ range 4, Sc5 0 x_1 0 l * ((Z x) (Sm5 0 x_1 0 l) * W x (Sg5 0 x_1 0 l)) = 0
  refine sum_eq_zero fun j _ => ?_
  --> j : ℕ;  x✝ : j ∈ range (12 * nB)
  --> ⊢ ∑ l ∈ range 4, Sc5 0 j 0 l * ((Z x) (Sm5 0 j 0 l) * W x (Sg5 0 j 0 l)) = 0
  have h : BE j < 10 := m10 _
  simp [sum_range_succ, Sc5, Sm5, Sg5, WY, Zp x h, Yr x h]
  --> ⊢ BC j * kap (BE j) * ((Z x) (BM j) * ((Y x) (BG j) * r (BE j) x)) + -(BC j * kap (BE j) * ((Z x) (BM j) * z (BE j) x * ((Y x) (BG j) * r (BE j) x))) + -(BC j * ((Z x) (BM j) * (Y x) (BG j))) + -(BC j * ((Z x) (BM j) * z (BE j) x * (Y x) (BG j))) = 0
  linear_combination BC j * Z x (BM j) * Y x (BG j) * zrel K h x
lemma sec6 {x} (G : Gd x) : Sec6 x = 0 := by
  simp only [Sec6, S4, sum_range_one]
  --> ⊢ ∑ x_1 ∈ range (12 * nC), ∑ l ∈ range 2, Sc6 0 x_1 0 l * ((Z x) (Sm6 0 x_1 0 l) * W x (Sg6 0 x_1 0 l)) = 0
  refine sum_eq_zero fun j _ => ?_
  --> j : ℕ;  x✝ : j ∈ range (12 * nC)
  --> ⊢ ∑ l ∈ range 2, Sc6 0 j 0 l * ((Z x) (Sm6 0 j 0 l) * W x (Sg6 0 j 0 l)) = 0
  have h : CE j < 10 := m10 _
  simp [sum_range_succ, Sc6, Sm6, Sg6, WY, Yi x h, Yr x h, (G _ h).ne']
lemma sos (K : KP) (x) {n d} {M : ℕ → ℕ → ℕ → ℝ} (h : ∀ i < n, psd d (M i)) (m : ℕ → ℕ → ℕ) (a g : ℕ → ℕ) :
    0 ≤ S4 x n d d 2 (fun i j k l => M i j k * if l = 0 then 1 else -1) (fun i j k l => m i j * m i k * if l = 0 then 1 else a i ^ 2) (fun i _ _ _ => 400 + g i) := by
  refine sum_nonneg fun i l => (mul_nonneg (h i (mem_range.1 l) fun j => Z x (m i j)) (mul_nonneg (Y0 x (g i)) (sub_nonneg.2 ((sq_le_one_iff_abs_le_one _).2 (Zb K x (a i)))))).trans_eq ?_
  --> i : ℕ;  l : i ∈ range n
  --> ⊢ (∑ i_1 ∈ range d, ∑ j ∈ range d, (Z x) (m i i_1) * M i i_1 j * (Z x) (m i j)) * ((Y x) (g i) * (1 - (Z x) (a i) ^ 2)) = ∑ j ∈ range d, ∑ k ∈ range d, ∑ l ∈ range 2, … i j k l * ((Z x) (… i j k l) * W x ((fun i x x_1 x_2 => 400 + g i) i j k l))
  simp only [Finset.sum_mul]
  --> ⊢ ∑ x_1 ∈ range d, ∑ i_1 ∈ range d, (Z x) (m i x_1) * M i x_1 i_1 * (Z x) (m i i_1) * … = ∑ x_1 ∈ range d, ∑ x_2 ∈ range d, ∑ x_3 ∈ range 2, (M i x_1 x_2 * if x_3 = 0 then 1 else -1) * ((Z x) (m i x_1 * m i x_2 * if x_3 = 0 then 1 else a i ^ 2) * W x (400 + g i))
  refine sum_congr rfl fun _ _ => sum_congr rfl fun _ _ => ?_
  --> x✝² : x✝³ ∈ range d;  x✝ : x✝¹ ∈ range d
  --> ⊢ (Z x) (m i x✝³) * M i x✝³ x✝¹ * (Z x) (m i x✝¹) * … = ∑ x_1 ∈ range 2, (M i x✝³ x✝¹ * if x_1 = 0 then 1 else -1) * ((Z x) (m i x✝³ * m i x✝¹ * if x_1 = 0 then 1 else a i ^ 2) * W x (400 + g i))
  simp [sum_range_succ, WY]; /-> ⊢ … = M i x✝³ x✝¹ * ((Z x) (m i x✝³) * (Z x) (m i x✝¹) * (Y x) (g i)) + -(M i x✝³ x✝¹ * ((Z x) (m i x✝³) * (Z x) (m i x✝¹) * (Z x) (a i) ^ 2 * (Y x) (g i))) -/ ring
lemma reord {n : ℕ} {o k : ℕ → ℕ} (a : ∀ s < n, o s < n)
    (b : ∀ s < n - 1, k (o s) < k (o (s+1)) ∨ k (o s) = k (o (s+1)) ∧ o s < o (s+1)) (f : ℕ → ℝ) :
    ∑ s ∈ range n, f s = ∑ s ∈ range n, f (o s) := by
  have m (s t) (h : s < t) : t < n → k (o s) < k (o t) ∨ k (o s) = k (o t) ∧ o s < o t := by
    induction h with
    --> ⊢ s.succ < n → k (o s) < k (o s.succ) ∨ k (o s) = k (o s.succ) ∧ o s < o s.succ
    | refl => exact fun _ => b s (by omega)
    --> a✝ : s.succ.le t;  h : t < n → k (o s) < k (o t) ∨ k (o s) = k (o t) ∧ o s < o t
    --> ⊢ t.succ < n → k (o s) < k (o t.succ) ∨ k (o s) = k (o t.succ) ∧ o s < o t.succ
    | @step t _ h => intro l; have := b t (by omega); simp only [Nat.succ_eq_add_one] at *; /-> a✝ : (s + 1).le t;  l : t + 1 < n;  this : k (o t) < k (o (t + 1)) ∨ k (o t) = k (o (t + 1)) ∧ o t < o (t + 1)  ⊢ k (o s) < k (o (t + 1)) ∨ k (o s) = k (o (t + 1)) ∧ o s < o (t + 1) -/ omega
  have i : Set.InjOn o (range n) := fun s p t q e => by
    --> s : ℕ;  p : s ∈ ↑(range n);  t : ℕ;  q : t ∈ ↑(range n);  e : o s = o t  ⊢ s = t
    have u := m s t; have v := m t s; simp at p q; rw [e] at u v; /-> u : s < t → t < n → k (o t) < k (o t) ∨ k (o t) = k (o t) ∧ o t < o t;  v : t < s → s < n → k (o t) < k (o t) ∨ k (o t) = k (o t) ∧ o t < o t;  p : s < n;  q : t < n -/ omega
  rw [← sum_image i, eq_of_subset_of_card_le (s := (range n).image o) (t := range n) (by simpa [subset_iff] using a) (card_image_of_injOn i).ge]
lemma runs (n : ℕ) (c a v : ℕ → ℝ) (q : ℕ → ℕ) (h : ∀ s, a s = c s + if s = 0 then 0 else if q (s-1) = 1 then a (s-1) else 0)
    (k : ∀ s, q s = 1 → s + 1 < n ∧ v s = v (s+1)) : ∑ s ∈ range n, c s * v s = ∑ s ∈ range n, (if q s = 1 then 0 else a s) * v s := by
  have this (m : ℕ) : ∑ s ∈ range m, c s * v s = ∑ s ∈ range m, (if q s = 1 then 0 else a s) * v s + (a m - c m) * v m := by
    induction m with
    --> ⊢ ∑ s ∈ range 0, c s * v s = ∑ s ∈ range 0, (if q s = 1 then 0 else a s) * v s + (a 0 - c 0) * v 0
    | zero => simp [h 0]
    | succ m i =>
      --> i : ∑ s ∈ range m, c s * v s = ∑ s ∈ range m, (if q s = 1 then 0 else a s) * v s + (a m - c m) * v m
      --> ⊢ ∑ s ∈ range (m + 1), c s * v s = ∑ s ∈ range (m + 1), (if q s = 1 then 0 else a s) * v s + (a (m + 1) - c (m + 1)) * v (m + 1)
      rw [sum_range_succ, sum_range_succ, i, h (m+1)]
      --> ⊢ ∑ s ∈ range m, (if q s = 1 then 0 else a s) * v s + (a m - c m) * v m + c m * v m = ∑ x ∈ range m, (if q x = 1 then 0 else a x) * v x + (if q m = 1 then 0 else a m) * v m + ((c (m + 1) + if m + 1 = 0 then 0 else if q (m + 1 - 1) = 1 then a (m + 1 - 1) else 0) - c (m + 1)) * v (m + 1)
      simp only [Nat.add_sub_cancel, Nat.succ_ne_zero, if_false]; split_ifs with e
      --> e : q m = 1
      --> ⊢ … = ∑ s ∈ range m, (if q s = 1 then 0 else a s) * v s + 0 * v m + (c (m + 1) + a m - c (m + 1)) * v (m + 1)
      · rw [(k m e).2]; /-> ⊢ … + (a m - c m) * v (m + 1) + c m * v (m + 1) = … + 0 * v (m + 1) + … -/ ring
      --> e : ¬q m = 1
      --> ⊢ … = ∑ s ∈ range m, (if q s = 1 then 0 else a s) * v s + a m * v m + (c (m + 1) + 0 - c (m + 1)) * v (m + 1)
      · ring
  rw [this, h n]; split_ifs with e f
  --> e : n = 0  ⊢ … + (c n + 0 - c n) * v n = ∑ s ∈ range n, (if q s = 1 then 0 else a s) * v s
  · simp
  --> e : ¬n = 0;  f : q (n - 1) = 1
  --> ⊢ … + (c n + a (n - 1) - c n) * v n = ∑ s ∈ range n, (if q s = 1 then 0 else a s) * v s
  · have := (k _ f).1; /-> this : n - 1 + 1 < n -/ omega
  --> e : ¬n = 0;  f : ¬q (n - 1) = 1
  --> ⊢ … + (c n + 0 - c n) * v n = ∑ s ∈ range n, (if q s = 1 then 0 else a s) * v s
  · simp
attribute [local irreducible] o26 key Tm10 Tg10 Tc10 N10
lemma low (F : Facts) : ∀ f, particles.IsState f → -0.991825 ≤ particles.energy f := by
  obtain ⟨K, B, M, P, Q, R, a, b, c, d, e, -⟩ := F
  --> K : ∀ e < 10, 0 < kap e;  B : ∀ i < nb, bu i < 20;  M : psd (5 + nb) fun i j => Mx i j
  --> P : ∀ i < nP, psd dP fun j k => PX i j k;  Q : ∀ i < nQ, psd dQ fun j k => QX i j k
  --> R : ∀ i < nR, psd dR fun j k => RX i j k;  a : ∀ s < N10, o26 s < N10
  --> b : ∀ s < N10 - 1, key (o26 s) < key (o26 (s + 1)) ∨ key (o26 s) = key (o26 (s + 1)) ∧ o26 s < o26 (s + 1)
  --> c : ∀ s < N10, OG s < 402 ∨ (0 < ∑ e ∈ range 10, if OG s = 400 + pr e then 1 else 0) ∨ fin s = 0
  --> d : (∑ s ∈ range N10, if OG s < 402 then 0 else |fin s|) ≤ 1e-5
  --> e : (∑ s ∈ range N10, if OG s < 402 then |fin s| else 0) ≤ 0.991825
  refine lower K M _ fun x G => ?_
  --> x : X;  G : Gd x  ⊢ -0.991825 ≤ VV x + dv x - gr x
  have i0 (e) : 0 ≤ (r e x)⁻¹ := inv_nonneg.2 (r0 e x)
  have i1 : 0 ≤ io x := sum_nonneg fun e _ => i0 e
  have T : S1 x N10 Tc10 Tm10 Tg10 ≤ 0.991825 + 0.00001 * io x := by
    refine le_trans ?_ (add_le_add e (mul_le_mul_of_nonneg_right d i1))
    --> ⊢ S1 x N10 Tc10 Tm10 Tg10 ≤ (∑ s ∈ range N10, if OG s < 402 then |fin s| else 0) + (∑ s ∈ range N10, if OG s < 402 then 0 else |fin s|) * io x
    rw [S1, reord (k := key) a b]
    --> ⊢ ∑ s ∈ range N10, Tc10 (o26 s) * ((Z x) (Tm10 (o26 s)) * W x (Tg10 (o26 s))) ≤ …
    refine (runs N10 (fun s => Tc10 (o26 s)) acc (fun s => Z x (OM s) * W x (OG s)) same (fun s => by rw [acc]) (fun s h => by
      --> s : ℕ;  h : same s = 1
      --> ⊢ s + 1 < N10 ∧ (Z x) (OM s) * W x (OG s) = (Z x) (OM (s + 1)) * W x (OG (s + 1))
      unfold same at h; split_ifs at h with q
      --> q : s + 1 < N10 ∧ OM s = OM (s + 1) ∧ OG s = OG (s + 1);  h : 1 = 1
      exact ⟨q.1, by rw [q.2.1, q.2.2]⟩)).trans_le ?_
    --> ⊢ ∑ s ∈ range N10, (if same s = 1 then 0 else acc s) * ((Z x) (OM s) * W x (OG s)) ≤ …
    rw [Finset.sum_mul, ← sum_add_distrib]
    --> ⊢ … ≤ ∑ x_1 ∈ range N10, ((if OG x_1 < 402 then |fin x_1| else 0) + (if OG x_1 < 402 then 0 else |fin x_1|) * io x)
    refine sum_le_sum fun s m => ?_
    --> s : ℕ;  m : s ∈ range N10
    --> ⊢ … ≤ (if OG s < 402 then |fin s| else 0) + (if OG s < 402 then 0 else |fin s|) * io x
    have : (if same s = 1 then 0 else acc s) * (Z x (OM s) * W x (OG s)) = fin s * (Z x (OM s) * W x (OG s)) := by
      unfold fin
      --> ⊢ … = (if same s = 1 ∨ OM s = 0 ∨ OG s = 400 then 0 else acc s) * ((Z x) (OM s) * W x (OG s))
      by_cases u : OM s = 0
      --> u : OM s = 0
      · simp [u]
      --> u : ¬OM s = 0
      by_cases v : OG s = 400
      --> v : OG s = 400
      · simp [v, W]
      --> v : ¬OG s = 400
      simp [u, v]
    rw [this]
    --> ⊢ fin s * ((Z x) (OM s) * W x (OG s)) ≤ …
    refine (le_abs_self _).trans ?_
    --> ⊢ |fin s * ((Z x) (OM s) * W x (OG s))| ≤ …
    rw [abs_mul, abs_mul]
    --> ⊢ |fin s| * (|(Z x) (OM s)| * |W x (OG s)|) ≤ …
    refine (mul_le_mul_of_nonneg_left (mul_le_of_le_one_left (abs_nonneg _) (Zb K x _)) (abs_nonneg _)).trans ?_
    --> ⊢ |fin s| * |W x (OG s)| ≤ (if OG s < 402 then |fin s| else 0) + (if OG s < 402 then 0 else |fin s|) * io x
    have c := c s (mem_range.1 m)
    --> c : OG s < 402 ∨ (0 < ∑ e ∈ range 10, if OG s = 400 + pr e then 1 else 0) ∨ fin s = 0
    generalize OG s = g at c
    --> g : ℕ;  c : g < 402 ∨ (0 < ∑ e ∈ range 10, if g = 400 + pr e then 1 else 0) ∨ fin s = 0
    --> ⊢ |fin s| * |W x g| ≤ (if g < 402 then |fin s| else 0) + (if g < 402 then 0 else |fin s|) * io x
    split_ifs with u
    --> u : g < 402  ⊢ |fin s| * |W x g| ≤ |fin s| + 0 * io x
    · rw [zero_mul, add_zero]; refine mul_le_of_le_one_right (abs_nonneg _) ?_
      --> ⊢ |W x g| ≤ 1
      unfold W; split_ifs with v
      --> v : g < 400  ⊢ |dt (g / 20) (g % 20) x| ≤ 1
      · exact dtb K _ _ _
      --> v : ¬g < 400  ⊢ |(Y x) (g - 400)| ≤ 1
      · interval_cases g <;> simp
    --> u : ¬g < 402  ⊢ |fin s| * |W x g| ≤ 0 + |fin s| * io x
    · rcases c.resolve_left u with v | v
      --> v : 0 < ∑ e ∈ range 10, if g = 400 + pr e then 1 else 0
      · obtain ⟨e, l, q⟩ := exists_ne_zero_of_sum_ne_zero v.ne'
        --> e : ℕ;  l : e ∈ range 10;  q : (if g = 400 + pr e then 1 else 0) ≠ 0
        rw [show g = 400 + pr e by simpa using q, WY, Yi x (mem_range.1 l), abs_of_nonneg (i0 e), zero_add]
        --> ⊢ |fin s| * (r e x)⁻¹ ≤ |fin s| * io x
        gcongr; /-> ⊢ (r e x)⁻¹ ≤ io x -/ exact single_le_sum (fun e _ => i0 e) l
      --> v : fin s = 0
      · simp [v]
  rw [cat9, cat8, cat7, cat6, cat5, cat4, cat3, cat2, cat1, cat0, sec0, sec1 B, sec4, sec5 K, sec6 G, show S1 x N0 Tc0 Tm0 Tg0 = 0 from sum_range_zero _] at T
  --> T : 0 + (1e-5 * io x - VV x) + gr x + Sec2 x + Sec3 x + 0 + 0 + 0 + Sec7 x + Sec8 x + Sec9 x ≤ 0.991825 + 1e-5 * io x
  have p : 0 ≤ Sec7 x := sos K x P Pm Pz Pg
  have q : 0 ≤ Sec8 x := sos K x Q Qm Qz Qg
  have r : 0 ≤ Sec9 x := sos K x R Rm Rz Rg
  linarith only [T, p, q, r, sec2 K B G]
end Sol
end
noncomputable section
namespace Sol
open Finset Real Matrix Numerics
def AA (a : ℕ) : Mat := fun p q => GA a p q
lemma GAs (a p q) : GA a p q = GA a q p := by unfold GA; rw [max_comm, min_comm]
lemma ldl (A L M C : Mat) (d : Fin 5 → ℝ) (n : ∀ i, d i ≠ 0) (t : L.det = 1) (a : ∀ i j, A i j = ∑ k, L i k * d k * L j k)
    (m : L * M = 1) (c : ∀ i j, C i j = ∑ k, M k i * (d k)⁻¹ * M k j) : A.det = ∏ i, d i ∧ A⁻¹ = C := by
  obtain rfl : A = L * diagonal d * Lᵀ := by ext i j; rw [a, Matrix.mul_apply]; /-> i j : Fin 5  ⊢ ∑ k, L i k * d k * L j k = ∑ j_1, (L * diagonal d) i j_1 * Lᵀ j_1 j -/ simp
  --> ⊢ (L * diagonal d * Lᵀ).det = ∏ i, d i ∧ (L * diagonal d * Lᵀ)⁻¹ = C
  obtain rfl : C = Mᵀ * diagonal (fun k => (d k)⁻¹) * M := by ext i j; rw [c, Matrix.mul_apply]; /-> i j : Fin 5  ⊢ ∑ k, M k i * (d k)⁻¹ * M k j = ∑ j_1, (Mᵀ * diagonal fun k => (d k)⁻¹) i j_1 * M j_1 j -/ simp
  --> ⊢ (L * diagonal d * Lᵀ).det = ∏ i, d i ∧ (L * diagonal d * Lᵀ)⁻¹ = (Mᵀ * diagonal fun k => (d k)⁻¹) * M
  refine ⟨by simp [t], ?_⟩
  --> ⊢ (L * diagonal d * Lᵀ)⁻¹ = (Mᵀ * diagonal fun k => (d k)⁻¹) * M
  rw [Matrix.mul_inv_rev, Matrix.mul_inv_rev, ← transpose_nonsing_inv, inv_eq_right_inv m, inv_eq_right_inv (A := diagonal d) (B := diagonal fun k => (d k)⁻¹) (by simp [n]), Matrix.mul_assoc]
lemma elem_eq (a b) (h : 0 < piv a b) : elem a b = hel (AA a) (AA b) (AA a + AA b)⁻¹ (-0.953711) / √(AA a + AA b).det^3 := by
  unfold elem
  extract_lets -merge u00 u10 l10 u11 u20 l20 u21 l21 u22 u30 l30 u31 l31 u32 l32 u33 u40 l40 u41 l41 u42 l42 u43 l43 u44 d0 m10 d1 m20 m21 d2 m30 m31 m32 d3 m40 m41 m42 m43 d4 c00 c10 c11 c20 c21 c22 c30 c31 c32 c33 c40 c41 c42 c43 c44
  change 0 < min u00 (min u11 (min u22 (min u33 u44))) at h
  rw [lt_min_iff, lt_min_iff, lt_min_iff, lt_min_iff] at h
  obtain ⟨p0, p1, p2, p3, p4⟩ := h
  have eu00 : u00 = GA a 0 0 + GA b 0 0 := rfl
  have eu10 : u10 = GA a 1 0 + GA b 1 0 := rfl
  have el10 : l10 = u10 / u00 := rfl
  have eu11 : u11 = GA a 1 1 + GA b 1 1 - u10 * l10 := rfl
  have eu20 : u20 = GA a 2 0 + GA b 2 0 := rfl
  have el20 : l20 = u20 / u00 := rfl
  have eu21 : u21 = GA a 2 1 + GA b 2 1 - u20 * l10 := rfl
  have el21 : l21 = u21 / u11 := rfl
  have eu22 : u22 = GA a 2 2 + GA b 2 2 - u20 * l20 - u21 * l21 := rfl
  have eu30 : u30 = GA a 3 0 + GA b 3 0 := rfl
  have el30 : l30 = u30 / u00 := rfl
  have eu31 : u31 = GA a 3 1 + GA b 3 1 - u30 * l10 := rfl
  have el31 : l31 = u31 / u11 := rfl
  have eu32 : u32 = GA a 3 2 + GA b 3 2 - u30 * l20 - u31 * l21 := rfl
  have el32 : l32 = u32 / u22 := rfl
  have eu33 : u33 = GA a 3 3 + GA b 3 3 - u30 * l30 - u31 * l31 - u32 * l32 := rfl
  have eu40 : u40 = GA a 4 0 + GA b 4 0 := rfl
  have el40 : l40 = u40 / u00 := rfl
  have eu41 : u41 = GA a 4 1 + GA b 4 1 - u40 * l10 := rfl
  have el41 : l41 = u41 / u11 := rfl
  have eu42 : u42 = GA a 4 2 + GA b 4 2 - u40 * l20 - u41 * l21 := rfl
  have el42 : l42 = u42 / u22 := rfl
  have eu43 : u43 = GA a 4 3 + GA b 4 3 - u40 * l30 - u41 * l31 - u42 * l32 := rfl
  have el43 : l43 = u43 / u33 := rfl
  have eu44 : u44 = GA a 4 4 + GA b 4 4 - u40 * l40 - u41 * l41 - u42 * l42 - u43 * l43 := rfl
  have ed0 : d0 = 1 / u00 := rfl
  have em10 : m10 = -l10 := rfl
  have ed1 : d1 = 1 / u11 := rfl
  have em20 : m20 = -l20 - l21 * m10 := rfl
  have em21 : m21 = -l21 := rfl
  have ed2 : d2 = 1 / u22 := rfl
  have em30 : m30 = -l30 - l31 * m10 - l32 * m20 := rfl
  have em31 : m31 = -l31 - l32 * m21 := rfl
  have em32 : m32 = -l32 := rfl
  have ed3 : d3 = 1 / u33 := rfl
  have em40 : m40 = -l40 - l41 * m10 - l42 * m20 - l43 * m30 := rfl
  have em41 : m41 = -l41 - l42 * m21 - l43 * m31 := rfl
  have em42 : m42 = -l42 - l43 * m32 := rfl
  have em43 : m43 = -l43 := rfl
  have ed4 : d4 = 1 / u44 := rfl
  have ec00 : c00 = d0 + d1 * m10 * m10 + d2 * m20 * m20 + d3 * m30 * m30 + d4 * m40 * m40 := rfl
  have ec10 : c10 = d1 * m10 + d2 * m21 * m20 + d3 * m31 * m30 + d4 * m41 * m40 := rfl
  have ec11 : c11 = d1 + d2 * m21 * m21 + d3 * m31 * m31 + d4 * m41 * m41 := rfl
  have ec20 : c20 = d2 * m20 + d3 * m32 * m30 + d4 * m42 * m40 := rfl
  have ec21 : c21 = d2 * m21 + d3 * m32 * m31 + d4 * m42 * m41 := rfl
  have ec22 : c22 = d2 + d3 * m32 * m32 + d4 * m42 * m42 := rfl
  have ec30 : c30 = d3 * m30 + d4 * m43 * m40 := rfl
  have ec31 : c31 = d3 * m31 + d4 * m43 * m41 := rfl
  have ec32 : c32 = d3 * m32 + d4 * m43 * m42 := rfl
  have ec33 : c33 = d3 + d4 * m43 * m43 := rfl
  have ec40 : c40 = d4 * m40 := rfl
  have ec41 : c41 = d4 * m41 := rfl
  have ec42 : c42 = d4 * m42 := rfl
  have ec43 : c43 = d4 * m43 := rfl
  have ec44 : c44 = d4 := rfl
  clear_value c44 c43 c42 c41 c40 c33 c32 c31 c30 c22 c21 c20 c11 c10 c00 d4 m43 m42 m41 m40 d3 m32 m31 m30 d2 m21 m20 d1 m10 d0 u44 l43 u43 l42 u42 l41 u41 l40 u40 u33 l32 u32 l31 u31 l30 u30 u22 l21 u21 l20 u20 u11 l10 u10 u00
  replace el10 := ((eq_div_iff p0.ne').1 el10).symm
  replace el20 := ((eq_div_iff p0.ne').1 el20).symm
  replace el21 := ((eq_div_iff p1.ne').1 el21).symm
  replace el30 := ((eq_div_iff p0.ne').1 el30).symm
  replace el31 := ((eq_div_iff p1.ne').1 el31).symm
  replace el32 := ((eq_div_iff p2.ne').1 el32).symm
  replace el40 := ((eq_div_iff p0.ne').1 el40).symm
  replace el41 := ((eq_div_iff p1.ne').1 el41).symm
  replace el42 := ((eq_div_iff p2.ne').1 el42).symm
  replace el43 := ((eq_div_iff p3.ne').1 el43).symm
  obtain ⟨D, I⟩ := ldl (AA a + AA b) !![1, 0, 0, 0, 0; l10, 1, 0, 0, 0; l20, l21, 1, 0, 0; l30, l31, l32, 1, 0; l40, l41, l42, l43, 1] !![1, 0, 0, 0, 0; m10, 1, 0, 0, 0; m20, m21, 1, 0, 0; m30, m31, m32, 1, 0; m40, m41, m42, m43, 1] !![c00, c10, c20, c30, c40; c10, c11, c21, c31, c41; c20, c21, c22, c32, c42; c30, c31, c32, c33, c43; c40, c41, c42, c43, c44] ![u00,u11,u22,u33,u44]
    (by intro i; fin_cases i <;> exact ne_of_gt (by assumption))
    (by rw [det_of_lowerTriangular]
        · simp [Fin.prod_univ_five]
        · intro i j h; fin_cases i <;> fin_cases j <;> first | rfl | exact absurd h (by decide))
    (by subst el10 el20 el21 el30 el31 el32 el40 el41 el42 el43
        intro i j; fin_cases i <;> fin_cases j <;> simp [AA, Fin.sum_univ_five, GAs _ 0 1, GAs _ 0 2, GAs _ 1 2, GAs _ 0 3, GAs _ 1 3, GAs _ 2 3, GAs _ 0 4, GAs _ 1 4, GAs _ 2 4, GAs _ 3 4]
        · linear_combination -eu00
        · linear_combination -eu10
        · linear_combination -eu20
        · linear_combination -eu30
        · linear_combination -eu40
        · linear_combination -eu10
        … (18 more lines like those above)
        · linear_combination -eu44
        done)
    (by subst em10 em20 em21 em30 em31 em32 em40 em41 em42 em43
        ext i j; rw [Matrix.mul_apply]; fin_cases i <;> fin_cases j <;> simp [Fin.sum_univ_five] <;> ring)
    (by subst ed0 ed1 ed2 ed3 ed4 ec00 ec10 ec11 ec20 ec21 ec22 ec30 ec31 ec32 ec33 ec40 ec41 ec42 ec43 ec44
        intro i j; fin_cases i <;> fin_cases j <;> simp [Fin.sum_univ_five, -mul_eq_mul_right_iff, -mul_eq_mul_left_iff] <;> ring)
  rw [D, I, Fin.prod_univ_five]
  refine congrArg₂ (· / ·) ?_ rfl
  rw [hel, sumI]
  simp only [mulVec, dotProduct, Fin.sum_univ_five]
  simp [ms, ch, AA, cpi]
  ring

lemma upp (F : Facts) : ∃ g, particles.IsState g ∧ particles.energy g < -0.953711 := by
  obtain ⟨-, -, -, -, -, -, -, -, -, -, -, P, Q, R, -⟩ := F
  --> P : ∀ a < ng, psd 5 fun p q => GA a p q - if p = q then 1e-12 else 0
  --> Q : ∀ a < ng, ∀ b < ng, 0 < piv a b;  R : ∑ a ∈ range ng, ∑ b ∈ range ng, gc a * gc b * elem a b < 0
  refine upper ng AA gc _ (by norm_num) (fun a l => ?_) (lt_of_eq_of_lt (sum_congr rfl fun a m => sum_congr rfl fun b n => by
    --> a : ℕ;  m : a ∈ range ng;  b : ℕ;  n : b ∈ range ng
    --> ⊢ gc a * gc b * (hel (AA a) (AA b) (AA a + AA b)⁻¹ (-0.953711) / √(det (AA a + AA b)) ^ 3) = gc a * gc b * elem a b
    rw [elem_eq a b (Q a (mem_range.1 m) b (mem_range.1 n))]) R)
  --> a : ℕ;  l : a < ng  ⊢ PosDef (AA a)
  refine .of_dotProduct_mulVec_pos (by ext i j; exact GAs _ _ _) fun x n => ?_
  --> x : Fin 5 → ℝ;  n : x ≠ 0  ⊢ 0 < star x ⬝ᵥ AA a *ᵥ x
  have h := P a l fun i => x (fi i)
  --> h : 0 ≤ ∑ i ∈ range 5, ∑ j ∈ range 5, x (fi i) * (fun p q => GA a p q - if p = q then 1e-12 else 0) i j * x (fi j)
  have p := PosDef.one.dotProduct_mulVec_pos n
  --> p : 0 < star x ⬝ᵥ 1 *ᵥ x
  rw [one_mulVec] at p
  --> p : 0 < star x ⬝ᵥ x
  simp [sum_range_succ, fi, mulVec, dotProduct, Fin.sum_univ_five, AA] at h p ⊢
  --> p : 0 < x 0 * x 0 + x 1 * x 1 + x 2 * x 2 + x 3 * x 3 + x 4 * x 4  ⊢ (long)
  linarith only [h, p]
end Sol
end

theorem main : Facts → Claim (-0.991825) ∧ ¬Claim (-0.953711) := by
  intro F
  --> F : Facts
  obtain ⟨g, s, h⟩ := Sol.upp F
  --> g : (Fin 5 → Space) → ℝ;  s : particles.IsState g;  h : particles.energy g < -0.953711
  have b : (-0.991825 : ℝ) ∈ lowerBounds (particles.energy '' {ψ | particles.IsState ψ}) := by
    rintro _ ⟨f, a, rfl⟩; /-> f : (Fin 5 → Space) → ℝ;  a : f ∈ {ψ | particles.IsState ψ}  ⊢ -0.991825 ≤ particles.energy f -/ exact Sol.low F f a
  exact ⟨le_csInf ⟨_, g, s, rfl⟩ b, not_le.2 ((csInf_le ⟨_, b⟩ ⟨g, s, rfl⟩).trans_lt h)⟩
```
